# The jellium model of sodium: bounds proved in Lean

## Problem

I want rigorous lower and upper bounds on the ground-state energy of the jellium model of sodium metal, in hartree per electron. There is one electron for each cube of side 6.448 bohr, so the Wigner–Seitz radius is 4 bohr. The electrons are nonrelativistic, have spin 1/2 and repel as 1/r, and a rigid, uniform positive background makes the system neutral. The energy includes the background's own. The n³ electrons move in all of space, and the background fills n × n × n cells, in the limit of large n.

## Result

The exact value is between -0.16357156 and -0.051622. The bounds differ by 68% of the size of the lower one.

## The claim in Lean 4

```lean
import Mathlib

open MeasureTheory

abbrev Space := EuclideanSpace ℝ (Fin 3)

/-- `ψ` is a normalised state of `N` electrons, of which the first `up` have spin up. -/
def IsState (N up : ℕ) (ψ : (Fin N → Space) → ℝ) : Prop :=
  ContDiff ℝ (⊤ : ℕ∞) ψ ∧ HasCompactSupport ψ ∧
    (∀ i j : Fin N, i ≠ j → (i.val < up ↔ j.val < up) → ∀ x, ψ (x ∘ Equiv.swap i j) = -ψ x) ∧
    ∫ x, ψ x ^ 2 = 1

noncomputable def kinetic {N : ℕ} (ψ : (Fin N → Space) → ℝ) : ℝ :=
  1 / 2 * ∫ x, ∑ i, ∑ k, fderiv ℝ ψ x (Pi.single i (EuclideanSpace.single k 1)) ^ 2

/-- The mean energy of `ψ`, if particles at `x` have the potential energy `V x`. -/
noncomputable def energy {N : ℕ} (V ψ : (Fin N → Space) → ℝ) : ℝ :=
  kinetic ψ + ∫ x, V x * ψ x ^ 2

/-- The edges of a cell, which has one electron and a unit of uniform positive charge. -/
noncomputable def edge : Fin 3 → Space :=
  ![!₂[6.448, 0, 0], !₂[0, 6.448, 0], !₂[0, 0, 6.448]]

/-- The electric potential at `r` of the positive charge in `n` cells along each edge. -/
noncomputable def background (n : ℕ) (r : Space) : ℝ :=
  ∫ t in Set.Icc (0 : Fin 3 → ℝ) (fun _ => n), 1 / ‖r - ∑ k, t k • edge k‖

/-- The Coulomb energy of electrons at `x` and of that positive charge. -/
noncomputable def coulomb {N : ℕ} (n : ℕ) (x : Fin N → Space) : ℝ :=
  (∑ i, ∑ j ∈ Finset.Iio i, 1 / ‖x i - x j‖) - (∑ i, background n (x i)) +
    (∫ t in Set.Icc (0 : Fin 3 → ℝ) (fun _ => n), background n (∑ k, t k • edge k)) / 2

/-- At every large enough size, every state's energy per electron is at least `bound`. -/
def Claim (bound : ℝ) : Prop :=
  ∀ᶠ n : ℕ in Filter.atTop, ∀ ψ, IsState (n ^ 3) (n ^ 3 / 2) ψ →
    n ^ 3 * bound ≤ energy (coulomb n) ψ
```

## Numerical facts

These assertions were checked in ball arithmetic. The proof assumes them, as the proposition `Facts` about exact real numbers, with their definitions in the namespace `Numerics`. A body of `...` stands for an array in the certificate.

```python
# Left out here: 65 repetitive lines, which define lo_sea_kinetic, up_momentum, up_sea, up_step, up_layers, up_radius, up_volume, up_extreme.

# ---------- Jellium/Upper/Doubles/Check.py
# The upper bound from the coupled-cluster state. We enclose each function of Doubles/Formula.lean on the layers of
# Boxes/Layers.py, and add up the bound. Doubles/Main.lean proves this right. Both i and k are layers, and side is 0 for
# a bound from below and 1 for one from above.

# The species s = 0, 1, 2, 3 are up electrons, up holes, down electrons and down holes. Each has a constant amplitude on
# each layer.
def up_form(s: Nat, i: Nat) -> Real: ...

# The constants of the estimates, as in `Doubles.Constants`. The last ceiling is that of the gain.
def up_peak(s: Nat) -> Real: ...
def up_mass(s: Nat) -> Real: ...
def up_bubble(s: Nat, r: Nat) -> Real: ...
def up_balance() -> Real: ...
def up_ceiling(j: Nat) -> Real: ...
def up_exchange(s: Nat) -> Real: ...

@table(4)
def up_fermi(s: Nat) -> Real:
    return up_momentum(spin_fraction if s < 2 else 1 - spin_fraction)

assert 0 < cell_volume and 0 < up_step() and 0 < up_balance() and all(0 <= up_ceiling(j) for j in range(5))
assert all(up_fermi(s) <= up_layers() * up_step() and all(
    0 <= up_form(s, i) and up_form(s, i) ** 2 <= up_peak(s) for i in range(up_layers())) for s in range(4))

def up_next(s: Nat, n: Nat) -> Nat:
    return (s + n) % 4

def up_meeting(s: Nat, a: Nat, b: Nat, c: Nat) -> Real:
    return up_mass(up_next(s, a)) * up_bubble(up_next(s, b), up_next(s, c))

# The curvature of species s lies between up_least and up_most.
def up_least(s: Nat) -> Real:
    return 1 - up_peak(s) * (up_meeting(s, 1, 2, 3) + up_meeting(s, 2, 1, 3) + up_meeting(s, 3, 1, 2))

# A bound on its occupations at second order.
def up_filling(s: Nat) -> Real:
    return up_peak(s) * up_meeting(s, 1, 2, 3)

def up_most(s: Nat) -> Real:
    a = up_next(s, 1)
    b = up_next(s, 2)
    c = up_next(s, 3)
    return 1 + up_filling(s) + up_peak(s) * (
        up_peak(a) * up_mass(b) * up_mass(c) + up_mass(a) * up_peak(b) * up_mass(c) + up_mass(a) * up_mass(b) * up_peak(c))

# The weight of a cubic excitation lies between up_lower and up_upper, times its weight in the sea.
def up_upper(s: Nat) -> Real:
    return 1 / (up_least(up_next(s, 1)) * max(up_least(up_next(s, 2)), up_least(up_next(s, 3))))

def up_lower(s: Nat) -> Real:
    return (1 - up_upper(up_next(s, 2)) * up_filling(up_next(s, 2))
            - up_upper(up_next(s, 3)) * up_filling(up_next(s, 3))) / up_most(up_next(s, 1))

assert all(0 < up_least(s) and 0 <= up_lower(s) and up_lower(s) <= up_upper(s) and 0 <= up_peak(s) and 0 <= up_mass(s)
           and 0 <= up_exchange(s) and all(0 < up_bubble(s, r) for r in range(4)) for s in range(4))

# The Fermi sea, and a power of the amplitude on the modes of a species.
def up_inside(s: Nat, side: Nat, i: Nat) -> Real:
    return 1 if up_radius(1 - side, i) <= up_fermi(s) else 0

@table(3, 4, 2, 3 * up_layers() + 1)
def up_mode(power: Nat, s: Nat, side: Nat, i: Nat) -> Real:
    return (1 - up_inside(s, 1 - side, i) if s % 2 == 0 else up_inside(s, side, i)) * up_form(s, i) ** power if i < up_layers() else 0

# The integral of that power over the squared radius, up to layer j. We first widen it by one layer, so that we may put
# the momenta of a convolution in the middles of their layers.
@table(3 * up_layers() + 1, 3, 4, 2)
def up_disc(j: Nat, power: Nat, s: Nat, side: Nat) -> Real:
    return 0 if j == 0 else up_disc(j - 1, power, s, side) + (2 * real(j - 1) + 1) * up_extreme(
        side, up_mode(power, s, side, j - 2), up_mode(power, s, side, j - 1), up_mode(power, s, side, j))

# By Archimedes' theorem, this is its mean over a sphere whose centre is in layer k, and whose radius is in layer i.
def up_sphere(power: Nat, s: Nat, side: Nat, k: Nat, i: Nat) -> Real:
    return (up_disc(k + i + 1, power, s, side) - up_disc(k - i + (i - k), power, s, side)) / ((2 * k + 1) * (2 * i + 1))

# The convolution of the same power of two species.
def up_pair(power: Nat, s: Nat, r: Nat, side: Nat, k: Nat) -> Real:
    return sum(up_volume(i) * (up_mode(power, s, side, i) * up_sphere(power, r, side, k, i)) for i in range(up_layers()))

@table(4, 4, 2, up_reach)
def up_weight(s: Nat, r: Nat, side: Nat, k: Nat) -> Real:
    return up_pair(2, s, r, side, k)

# The occupations at second order.
@table(4, 2, up_layers())
def up_bare(s: Nat, side: Nat, k: Nat) -> Real:
    return up_mode(2, s, side, k) * sum(up_volume(i) * (
        up_weight(up_next(s, 2), up_next(s, 3), side, i) * up_sphere(2, up_next(s, 1), side, k, i)) for i in range(up_reach))

# The exchange potential of all the modes of a species.
@table(4, 2, up_layers())
def up_field(s: Nat, side: Nat, k: Nat) -> Real:
    return sum(up_coulomb * up_sphere(0, s, side, k, i) for i in range(k + 1 + up_layers()))

# The constants bound the norms of the orbitals, and the exchange integrals.
assert all(sum(up_volume(i) * up_mode(2, s, 1, i) for i in range(up_layers())) < up_mass(s)
           and sum(up_volume(i) * (up_mode(0, s, 1, i) * up_field(s, 1, i)) for i in range(up_layers())) < up_exchange(s)
           and all(up_weight(s, r, 1, k) < up_bubble(s, r) for r in range(4) for k in range(up_reach)) for s in range(4))

def up_kinetic(side: Nat, i: Nat) -> Real:
    return up_radius(side, i) ** 2 / 2

# An enclosure needs nonnegative functions. So we write the level of a quasiparticle as the first of these parts, less
# the second.
def up_first(s: Nat, side: Nat, i: Nat) -> Real:
    return up_kinetic(side, i) if s % 2 == 0 else up_field(s, side, i) / 2

def up_second(s: Nat, side: Nat, i: Nat) -> Real:
    return up_field(up_next(s, 1), side, i) + up_field(s, side, i) / 2 if s % 2 == 0 else up_kinetic(side, i)

# The one-body energies.
up_singles = sum(
    up_upper(s) * sum(up_volume(i) * (up_bare(s, 1, i) * max(up_first(s, 1, i) - up_second(s, 0, i), 0)) for i in range(up_layers()))
    - up_lower(s) * sum(up_volume(i) * (up_bare(s, 0, i) * max(up_second(s, 0, i) - up_first(s, 1, i), 0)) for i in range(up_layers()))
    for s in range(4))

# The potential below its last ceiling, and the fraction of it that lies above a ceiling.
def up_capped(side: Nat, i: Nat) -> Real:
    return side * up_ceiling(4) if i == 0 else min(4 * pi / up_radius(1 - side, i) ** 2, up_ceiling(4))

@table(5, 2, up_reach)
def up_above(j: Nat, side: Nat, i: Nat) -> Real:
    return max(1 - up_ceiling(j) / (4 * pi) * up_radius(1 - side, i) ** 2, 0)

# The energy of creating two pairs.
up_gain = (up_upper(3) + up_lower(3)) * sum(
    up_volume(i) * (up_capped(0, i) * (up_pair(1, 0, 1, 0, i) * up_pair(1, 2, 3, 0, i))) for i in range(up_reach)
) - (up_upper(3) - up_lower(3)) / 2 * (
    sum(up_volume(i) * up_bare(3, 1, i) for i in range(up_layers())) / up_balance() + up_balance() * sum(
        up_volume(i) * (up_capped(1, i) ** 2 * (up_pair(0, 0, 1, 1, i) * up_pair(0, 2, 3, 1, i))) for i in range(up_reach)))

# The density waves.
def up_waves(s: Nat, side: Nat, k: Nat) -> Real:
    def blocked(a: Nat, b: Nat) -> Real:
        return up_mass(a) * up_upper(a) * sum(
            up_volume(i) * (up_bare(a, side, i) * up_sphere(2, b, side, k, i)) for i in range(up_layers()))
    return (2 * (up_pair(1, s, up_next(s, 1), side, k) ** 2 * up_weight(up_next(s, 2), up_next(s, 3), side, k))
            + 4 * up_peak(up_next(s, 2)) * up_mass(up_next(s, 3)) * (blocked(s, up_next(s, 1)) + blocked(up_next(s, 1), s))
            ) / up_least(up_next(s, 2))

@table(up_reach)
def up_both_waves(k: Nat) -> Real:
    return up_waves(0, 1, k) + up_waves(2, 1, k)

up_screening = sum(up_coulomb * up_both_waves(i) for i in range(up_reach)) + sum(
    up_coulomb * (up_above(4, 1, i) * (up_both_waves(i) + up_pair(0, 0, 1, 1, i))) for i in range(up_reach))

# The energy of the four charges.
def up_repulsion(s: Nat) -> Real:
    return sum(up_volume(k) * (up_bare(s, 1, k) * sum(
        up_coulomb * (up_above(s, 1, i) * up_sphere(0, s, 1, k, i)) for i in range(k + 1 + up_layers()))) for k in range(up_layers())
    ) + up_ceiling(s) * sum(up_volume(k) * (
        up_weight(up_next(s, 1), up_next(s, 3), 1, k) * up_pair(1, s, up_next(s, 2), 1, k) ** 2) for k in range(up_reach))

def up_attraction(s: Nat, r: Nat) -> Real:
    return sum(up_volume(k) * (up_weight(up_next(s, 2), up_next(r, 2), 0, k) * sum(
        up_volume(i) * (up_mode(1, s, 0, i) * up_field(s, 0, i) * up_sphere(1, r, 0, k, i)) for i in range(up_layers())) ** 2)
        for k in range(up_reach)) / up_exchange(s)

up_charges = sum(
    sum(up_volume(i) * (up_bare(s, 1, i) * up_field(s, 1, i)) for i in range(up_layers())) + up_repulsion(s) for s in range(4)
) / 2 - (up_attraction(1, 0) + up_attraction(1, 2) + up_attraction(3, 0) + up_attraction(3, 2))

up_correlation = up_singles + up_screening + up_upper(0) / up_least(0) * up_charges - up_gain

assert show(cell_volume * (up_sea(spin_fraction) + up_sea(1 - spin_fraction) + up_correlation)) < upper_bound
```

The certificate's arrays, by value or by size: up_step = 0.00013434056067971746; up_layers = 10000; up_form: 4 × 10000; up_peak = [7.310958321773496, 3.054247244433544, 12.327259030498999, 3.054049405461358]; up_mass = [0.10783216585543098, 0.005698122098929941, 0.11497461177447338, 0.005697900556632755]; up_bubble: 4 × 4; up_balance = 0.45266071296880006; up_ceiling = [8.697260571887753, 67.85756533749704, 8.888800354763598, 67.84375217839772, 43518665.4061797]; up_exchange = [0.023588508454320815, 0.00042776744908268544, 0.023588508454320815, 0.00042776744908268544].

The calls to `show` printed:

```text
[-0.1635715519876661744265488 +/- 4.23e-19]
[-0.05162274617083955370041648 +/- 6.84e-17]
```

## Proof

Comments that start with `-->` or `/->` are Lean's own output: what is new in the first goal and its hypotheses before the next tactic, apart from very long entries. In them, … is a subterm that hasn't changed since that goal or hypothesis was last shown.

```lean
-- Left out here: 811 repetitive declarations (volume_real_ball_space, integral_comp_norm_space, integral_ball_comp_norm, …, exists_state).
section Jellium.Upper.Doubles.Fields
open Finset Jellium.Fock Jellium.Boxes
open scoped ComplexInnerProductSpace
noncomputable section
namespace Jellium.Doubles
variable {G E : Type*} [AddCommGroup G] [Fintype G] [DecidableEq G] [NormedAddCommGroup E]
  [InnerProductSpace ℂ E] [CompleteSpace E]

variable (G E) in
/-- The operators that annihilate quasiparticles, and their vacuum, which is the Fermi sea. -/
structure Quasiparticles where
  /-- The annihilator of each species and momentum. -/
  a : Fin 4 × G → E →L[ℂ] E
  car : IsCAR a
  sea : E
  sea_ne : sea ≠ 0
  /-- Up to a factor, the sea is the only state without quasiparticles. -/
  vacuum u : (∀ i, a i u = 0) ↔ ∃ z : ℂ, z • sea = u

/-- This is 1 for an electron, and -1 for a hole. -/
def speciesSign (s : Fin 4) : ℝ := (-1) ^ s.1

@[simp] theorem speciesSign_sq (s : Fin 4) : speciesSign s ^ 2 = 1 := by
  simp [speciesSign, neg_one_pow_eq_or]

/-- A vector that doesn't depend on the point. -/
def uniform : E →ₗ[ℂ] G → E := LinearMap.single ℂ (fun _ => E) 0

omit [Fintype G] [CompleteSpace E] in
theorem uniform_apply (u : E) (q : G) : uniform u q = if q = 0 then u else 0 := Pi.single_apply ..

namespace Quasiparticles

variable (P : Quasiparticles G E) (s r : Fin 4) (f g : G → ℝ) (w : Fin 4 → G → ℝ) (φ ψ : G → E)
  (q : G) (u : E)

/-- Creates a quasiparticle at the point, in the orbital `f`. -/
def create : (G → E) →ₗ[ℂ] G → E where
  toFun φ q := ∑ k, (f k : ℂ) • star (P.a (s, k)) (φ (q - k))
  map_add' _ _ := by ext; /-> ⊢ ∑ k, ↑(f k) • (star (P.a (s, k))) ((x✝² + x✝¹) (x✝ - k)) = ((fun q => ∑ k, ↑(f k) • (star (P.a (s, k))) (x✝² (q - k))) + fun q => ∑ k, ↑(f k) • (star (P.a (s, k))) (x✝¹ (q - k))) x✝ -/ simp [sum_add_distrib]
  map_smul' z _ := by ext; /-> ⊢ ∑ k, ↑(f k) • (star (P.a (s, k))) ((z • x✝¹) (x✝ - k)) = ((RingHom.id ℂ) z • fun q => ∑ k, ↑(f k) • (star (P.a (s, k))) (x✝¹ (q - k))) x✝ -/ simp [smul_sum, smul_comm z]

theorem create_apply : P.create s f φ q = ∑ k, (f k : ℂ) • star (P.a (s, k)) (φ (q - k)) := rfl

/-- Annihilates a quasiparticle at the point, in the orbital `f`. This is the adjoint of
`create`. -/
def destroy : E := ∑ k, (f k : ℂ) • P.a (s, k) (φ (q + k))

/-- Creates the three species other than `s` at the point, in their orbitals `w`. -/
def triple : E →ₗ[ℂ] G → E :=
  P.create (s + 1) (w (s + 1)) ∘ₗ P.create (s + 2) (w (s + 2)) ∘ₗ
    P.create (s + 3) (w (s + 3)) ∘ₗ uniform

/-- Creates all four species at the point, in their orbitals `w`. -/
def quartet : E →ₗ[ℂ] G → E := P.create 0 (w 0) ∘ₗ P.triple 0 w

theorem create_uniform : P.create s f (uniform u) q = (f q : ℂ) • star (P.a (s, q)) u := by
  simp [create_apply, uniform_apply, apply_ite, sub_eq_zero]

theorem create_anticomm : P.create s f (P.create r g φ) = -P.create r g (P.create s f φ) := by
  ext q
  --> q : G  ⊢ (P.create s f) ((P.create r g) φ) q = (-(P.create r g) ((P.create s f) φ)) q
  simp only [Pi.neg_apply, create_apply, map_sum, map_smul, smul_sum, ← sum_neg_distrib]
  --> ⊢ ∑ x, ∑ x_1, ↑(f x) • ↑(g x_1) • (star (P.a (s, x))) ((star (P.a (r, x_1))) (φ (q - x - x_1))) = ∑ x, ∑ x_1, -(↑(g x) • ↑(f x_1) • (star (P.a (r, x))) ((star (P.a (s, x_1))) (φ (q - x - x_1))))
  refine sum_comm.trans (sum_congr rfl fun i _ => sum_congr rfl fun j _ => ?_)
  --> i : G;  x✝¹ : i ∈ univ;  j : G;  x✝ : j ∈ univ
  --> ⊢ ↑(f j) • ↑(g i) • (star (P.a (s, j))) ((star (P.a (r, i))) (φ (q - j - i))) = -(↑(g i) • ↑(f j) • (star (P.a (r, i))) ((star (P.a (s, j))) (φ (q - i - j))))
  rw [P.car.star_anticomm, sub_right_comm]
  --> ⊢ ↑(f j) • ↑(g i) • -… = -(↑(g i) • ↑(f j) • (star (P.a (r, i))) ((star (P.a (s, j))) (φ (q - i - j))))
  module

/-- Any species may come first. -/
theorem quartet_eq : P.quartet w u = (speciesSign s : ℂ) • P.create s (w s) (P.triple s w u) := by
  fin_cases s <;>
    simp [quartet, triple, speciesSign, pow_succ, P.create_anticomm 1 0, P.create_anticomm 2 0,
      P.create_anticomm 3 0, P.create_anticomm 2 1, P.create_anticomm 3 1, P.create_anticomm 3 2]

theorem annihilate_create (k : G) :
    P.a (s, k) (P.create s f φ q) = (f k : ℂ) • φ (q - k) - P.create s f (P.a (s, k) <| φ ·) q := by
  simp [create_apply, P.car.apply_star, smul_sub]

theorem inner_create : ∑ q, ⟪P.create s f φ q, ψ q⟫ = ∑ q, ⟪φ q, P.destroy s f ψ q⟫ := by
  simp only [create_apply, destroy, sum_inner, inner_sum]
  --> ⊢ ∑ q, ∑ i, ⟪↑(f i) • (star (P.a (s, i))) (φ (q - i)), ψ q⟫ = ∑ q, ∑ i, ⟪φ q, ↑(f i) • (P.a (s, i)) (ψ (q + i))⟫
  rw [sum_sum_shift]
  --> ⊢ ∑ q, ∑ k, ⟪↑(f k) • (star (P.a (s, k))) (φ (q + k - k)), ψ (q + k)⟫ = …
  simp only [inner_smul_left, inner_smul_right, inner_star_apply, Complex.conj_ofReal,
    add_sub_cancel_right]

/-- **Pauli's principle** for the orbital at the point. -/
theorem pauli :
    ∑ q, ‖P.create s f φ q‖ ^ 2 + ∑ q, ‖P.destroy s f φ q‖ ^ 2 =
      (∑ k, f k ^ 2) * ∑ q, ‖φ q‖ ^ 2 := by
  have car (q) : P.destroy s f (P.create s f φ) q + P.create s f (P.destroy s f φ) q =
      ((∑ k, f k ^ 2 : ℝ) : ℂ) • φ q := by
    simp only [destroy, annihilate_create]
    --> ⊢ ∑ x, ↑(f x) • (↑(f x) • φ (q + x - x) - (P.create s f) (fun x_1 => (P.a (s, x)) (φ x_1)) (q + x)) + (P.create s f) (P.destroy s f φ) q = ↑(∑ k, f k ^ 2) • φ q
    simp only [create_apply, destroy, smul_sub, sum_sub_distrib, map_sum, map_smul, smul_sum,
      smul_smul]
    --> ⊢ ∑ x, (↑(f x) * ↑(f x)) • φ (q + x - x) - ∑ x, ∑ x_1, (↑(f x) * ↑(f x_1)) • (star (P.a (s, x_1))) ((P.a (s, x)) (φ (q + x - x_1))) + ∑ x, ∑ x_1, (↑(f x) * ↑(f x_1)) • (star (P.a (s, x))) ((P.a (s, x_1)) (φ (q - x + x_1))) = ↑(∑ k, f k ^ 2) • φ q
    rw [sum_comm]
    --> ⊢ … - ∑ y, ∑ x, (↑(f x) * ↑(f y)) • (star (P.a (s, y))) ((P.a (s, x)) (φ (q + x - y))) + … = ↑(∑ k, f k ^ 2) • φ q
    simp [sum_smul, sq, sub_add_eq_add_sub q, mul_comm]
  simp only [norm_sq_eq_re, ← Complex.re_sum]
  --> ⊢ (∑ i, ⟪(P.create s f) φ i, (P.create s f) φ i⟫).re + (∑ i, ⟪P.destroy s f φ i, P.destroy s f φ i⟫).re = (∑ k, f k ^ 2) * (∑ i, ⟪φ i, φ i⟫).re
  rw [inner_create, ← P.inner_create s f _ φ]
  --> ⊢ (∑ q, ⟪φ q, P.destroy s f ((P.create s f) φ) q⟫).re + (∑ q, ⟪(P.create s f) (P.destroy s f φ) q, φ q⟫).re = …
  simp only [Complex.re_sum, re_inner_comm (P.create _ _ _ _), ← sum_add_distrib, ← Complex.add_re,
    ← inner_add_right, car, inner_smul_right, Complex.re_ofReal_mul, mul_sum]

theorem create_le : ∑ q, ‖P.create s f φ q‖ ^ 2 ≤ (∑ k, f k ^ 2) * ∑ q, ‖φ q‖ ^ 2 :=
  (le_add_of_nonneg_right (by positivity)).trans (P.pauli ..).le

theorem destroy_le : ∑ q, ‖P.destroy s f φ q‖ ^ 2 ≤ (∑ k, f k ^ 2) * ∑ q, ‖φ q‖ ^ 2 :=
  (le_add_of_nonneg_left (by positivity)).trans (P.pauli ..).le

/-! ### Anticommutators -/

/-- The operator `O` passes the creators of species `s`, with the sign `ε`. -/
def Passes (O : E →L[ℂ] E) (ε : ℂ) : Prop :=
  ∀ k u, O (star (P.a (s, k)) u) = ε • star (P.a (s, k)) (O u)

omit [AddCommGroup G] [Fintype G] in
theorem passes_star (i) : P.Passes s (star (P.a i)) (-1) := fun _ _ => by
  --> ⊢ (star (P.a i)) ((star (P.a (s, x✝¹))) x✝) = -1 • (star (P.a (s, x✝¹))) ((star (P.a i)) x✝)
  rw [P.car.star_anticomm, neg_one_smul]

variable {P s r} {O : E →L[ℂ] E} {ε δ : ℂ} {Y : E →ₗ[ℂ] G → E}

omit [AddCommGroup G] [Fintype G] in
theorem passes_of_ne (h : s ≠ r) : P.Passes s (P.a (r, q)) (-1) := fun _ _ => by
  --> ⊢ (P.a (r, q)) ((star (P.a (s, x✝¹))) x✝) = -1 • (star (P.a (s, x✝¹))) ((P.a (r, q)) x✝)
  simp [P.car.apply_star, h]

theorem Passes.create (h : P.Passes s O ε) :
    O (P.create s f φ q) = ε • P.create s f (O <| φ ·) q := by
  simp only [create_apply, map_sum, map_smul, h _, smul_sum, smul_comm ε]

theorem Passes.comp (h : P.Passes s O ε) (hY : ∀ u q, O (Y u q) = δ • Y (O u) q) (u q) :
    O ((P.create s f ∘ₗ Y) u q) = (ε * δ) • (P.create s f ∘ₗ Y) (O u) q := by
  simp only [LinearMap.comp_apply, h.create, hY]
  --> ⊢ ε • (P.create s f) (fun x => δ • Y (O u) x) q = (ε * δ) • (P.create s f) (Y (O u)) q
  rw [← Pi.smul_def, map_smul, mul_smul]
  --> ⊢ ε • (δ • (P.create s f) (Y (O u))) q = ε • δ • (P.create s f) (Y (O u)) q
  rfl

omit [Fintype G] [CompleteSpace E] in
theorem map_uniform (u : E) (q : G) : O (uniform u q) = (1 : ℂ) • uniform (O u) q := by
  simp [uniform_apply, apply_ite O]

theorem map_triple (h : ∀ r ≠ s, P.Passes r O ε) :
    O (P.triple s w u q) = ε ^ 3 • P.triple s w (O u) q :=
  ((h _ (by simp)).comp _ ((h _ (by simp)).comp _ ((h _ (by simp)).comp _ map_uniform)) u q).trans
    (congrArg₂ _ (by ring) rfl)

/-- Read `Y` as a family of operators, with `Y_q u = Y u q`. This term of Bochner's identity is
`∑ ⟪Y_q (φ p), Y_p (φ q)⟫`. With `‖∑ Y_p† (φ p)‖ ^ 2`, it makes up the quadratic form of the
anticommutators of those operators with their adjoints. -/
def crossed (Y : E →ₗ[ℂ] G → E) (φ : G → E) : ℂ := ∑ q, ∑ p, ⟪Y (φ p) q, Y (φ q) p⟫

/-- One more creator is either contracted, or else finds a quasiparticle. -/
theorem crossed_create (hY : ∀ k u q, P.a (s, k) (Y u q) = ε • Y (P.a (s, k) u) q) (hε : ‖ε‖ = 1) :
    crossed (P.create s f ∘ₗ Y) φ =
      ∑ k, (f k ^ 2 : ℝ) * crossed Y (φ <| · + k) - crossed Y (P.destroy s f φ) := by
  have unit (u v : E) : ⟪ε • u, ε • v⟫ = ⟪u, v⟫ := by
    rw [inner_smul_left, inner_smul_right, ← mul_assoc, Complex.conj_mul', hε]; /-> ⊢ ↑1 ^ 2 * ⟪u, v⟫ = ⟪u, v⟫ -/ simp
  have sort (F : G → G → G → G → ℂ) :
      ∑ q, ∑ p, ∑ j, ∑ k, F q p j k = ∑ q, ∑ p, ∑ k, ∑ j, F (q + k) (p + j) j k := by
    simp only [← Fintype.sum_prod_type']
    --> ⊢ ∑ x, F x.1 x.2.1 x.2.2.1 x.2.2.2 = ∑ x, F (x.1 + x.2.2.1) (x.2.1 + x.2.2.2) x.2.2.2 x.2.2.1
    exact Fintype.sum_equiv ⟨fun (q, p, j, k) => (q - k, p - j, k, j),
      fun (q, p, k, j) => (q + k, p + j, j, k), fun _ => by simp, fun _ => by simp⟩ _ _ (by simp)
  simp only [crossed, LinearMap.comp_apply, create_apply, destroy, map_sum, map_smul,
    Finset.sum_apply, Pi.smul_apply, inner_sum, sum_inner]
  --> ⊢ ∑ x, ∑ p, ∑ x_1, ∑ i, ⟪↑(f i) • (star (P.a (s, i))) (Y (φ p) (x - i)), ↑(f x_1) • (star (P.a (s, x_1))) (Y (φ x) (p - x_1))⟫ = ∑ x, ↑(f x ^ 2) * ∑ x_1, ∑ x_2, ⟪Y (φ (x_2 + x)) x_1, Y (φ (x_1 + x)) x_2⟫ - ∑ x, ∑ x_1, ∑ x_2, ∑ i, ⟪↑(f i) • Y ((P.a (s, i)) (φ (x_1 + i))) x, ↑(f x_2) • Y ((P.a (s, x_2)) (φ (x + x_2))) x_1⟫
  rw [sort]
  --> ⊢ ∑ q, ∑ p, ∑ k, ∑ j, ⟪↑(f k) • (star (P.a (s, k))) (Y (φ (p + j)) (q + k - k)), ↑(f j) • (star (P.a (s, j))) (Y (φ (q + k)) (p + j - j))⟫ = …
  simp only [inner_smul_left _ _ (f _ : ℂ), inner_smul_right _ _ (f _ : ℂ), Complex.conj_ofReal,
    P.car.inner_star_star, hY, unit, add_sub_cancel_right, mul_sub, sum_sub_distrib]
  congr 1
  --> ⊢ ∑ x, ∑ x_1, ∑ x_2, ∑ x_3, ↑(f x_2) * (↑(f x_3) * if (s, x_3) = (s, x_2) then ⟪Y (φ (x_1 + x_3)) x, Y (φ (x + x_2)) x_1⟫ else 0) = …
  · simpa [mul_sum, sq, mul_assoc] using sum_comm_cycle
  --> ⊢ ∑ x, ∑ x_1, ∑ x_2, ∑ x_3, ↑(f x_2) * (↑(f x_3) * ⟪Y ((P.a (s, x_3)) (φ (x_1 + x_3))) x, …⟫) = ∑ x, ∑ x_1, ∑ x_2, ∑ x_3, ↑(f x_3) * (↑(f x_2) * ⟪Y ((P.a (s, x_3)) (φ (x_1 + x_3))) x, Y ((P.a (s, x_2)) (φ (x + x_2))) x_1⟫)
  · simp only [mul_left_comm]

variable (P s)

theorem destroy_shift (k : G) : P.destroy s f (φ <| · + k) = (P.destroy s f φ <| · + k) := by
  ext; /-> ⊢ P.destroy s f (fun x => φ (x + k)) x✝ = P.destroy s f φ (x✝ + k) -/ simp only [destroy, add_right_comm]

/-- **Wick's theorem for three creators.** Their anticommutator is a difference of squares, in which
three, two or one of the species are contracted. The term without a contraction cancels. -/
theorem crossed_triple :
    letI d (i) := P.destroy (s + i) (w (s + i))
    letI once (i) (ψ : G → E) := ∑ k, w (s + i) k ^ 2 * ‖ψ k‖ ^ 2
    letI twice (i j) (ψ : G → E) := ∑ k, w (s + i) k ^ 2 * ∑ l, w (s + j) l ^ 2 * ‖ψ (l + k)‖ ^ 2
    ‖d 3 (d 2 (d 1 φ)) 0‖ ^ 2 + (crossed (P.triple s w) φ).re =
      ∑ j, w (s + 1) j ^ 2 * ∑ k, w (s + 2) k ^ 2 * ∑ l, w (s + 3) l ^ 2 * ‖φ (l + (k + j))‖ ^ 2 +
        once 1 (d 3 (d 2 φ)) + once 2 (d 3 (d 1 φ)) + once 3 (d 2 (d 1 φ)) -
        (twice 1 2 (d 3 φ) + twice 1 3 (d 2 φ) + twice 2 3 (d 1 φ)) := by
  have pass {i j : Fin 4} (ne : i ≠ j) (k) := passes_of_ne (P := P) k ((add_ne_add_right s).2 ne)
  --> pass : ∀ {i j : Fin 4}, i ≠ j → ∀ (k : G), P.Passes (s + i) (P.a (s + j, k)) (-1)
  have first (φ) := crossed_create (w (s + 1)) φ
    (fun k => (pass (i := 2) (j := 1) (by simp) k).comp
      (w (s + 2)) ((pass (i := 3) (by simp) k).comp (w (s + 3)) map_uniform)) (by simp)
  --> first : ∀ (φ : G → E), crossed (P.create (s + 1) (w (s + 1)) ∘ₗ P.create (s + 2) (w (s + 2)) ∘ₗ P.create (s + 3) (w (s + 3)) ∘ₗ uniform) φ = (∑ k, ↑(w (s + 1) k ^ 2) * crossed (P.create (s + 2) (w (s + 2)) ∘ₗ P.create (s + 3) (w (s + 3)) ∘ₗ uniform) fun x => φ (x + k)) - crossed (P.create (s + 2) (w (s + 2)) ∘ₗ P.create (s + 3) (w (s + 3)) ∘ₗ uniform) (P.destroy (s + 1) (w (s + 1)) φ)
  have second (φ) := crossed_create (w (s + 2)) φ
    (fun k => (pass (i := 3) (j := 2) (by simp) k).comp (w (s + 3)) map_uniform) (by simp)
  --> second : ∀ (φ : G → E), crossed (P.create (s + 2) (w (s + 2)) ∘ₗ P.create (s + 3) (w (s + 3)) ∘ₗ uniform) φ = (∑ k, ↑(w (s + 2) k ^ 2) * crossed (P.create (s + 3) (w (s + 3)) ∘ₗ uniform) fun x => φ (x + k)) - crossed (P.create (s + 3) (w (s + 3)) ∘ₗ uniform) (P.destroy (s + 2) (w (s + 2)) φ)
  have third (φ) :=
    crossed_create (P := P) (s := s + 3) (w (s + 3)) φ (fun _ => map_uniform) norm_one
  --> third : ∀ (φ : G → E), crossed (P.create (s + 3) (w (s + 3)) ∘ₗ uniform) φ = (∑ k, ↑(w (s + 3) k ^ 2) * crossed uniform fun x => φ (x + k)) - crossed uniform (P.destroy (s + 3) (w (s + 3)) φ)
  have last (φ : G → E) : (crossed uniform φ).re = ‖φ 0‖ ^ 2 := by
    rw [crossed, Fintype.sum_eq_single 0, Fintype.sum_eq_single 0, norm_sq_eq_re] <;>
      simp +contextual [uniform_apply]
  simp only [triple, first, second, third, last, Complex.sub_re, Complex.re_sum,
    Complex.re_ofReal_mul, add_assoc, destroy_shift, zero_add, mul_sub, sum_sub_distrib]
  ring

end Quasiparticles

end Jellium.Doubles

end

end Jellium.Upper.Doubles.Fields

section Jellium.Upper.Doubles.Hamiltonian

/-!
# The energies of quasiparticles

These definitions make sense for any group of momenta `G`, and any way `I` of summing over them. So
they serve both for a finite box and for the infinite gas. The functions `w` are the orbitals in
which the four species are created.

At second order in the cluster operator, the occupations are `bare`, and the Coulomb energies
between the four charges are the diagrams `ladder`.
-/

open Finset Jellium.Boxes

noncomputable section

namespace Jellium.Doubles

variable {G : Type*} [AddCommGroup G] (I : (G → ℝ) → ℝ)

/-- The occupation of a mode at second order. -/
def bare (w : Fin 4 → G → ℝ) (s : Fin 4) (k : G) : ℝ :=
  w s k ^ 2 * convolve I (convolve I (w (s + 2) · ^ 2) (w (s + 3) · ^ 2)) (w (s + 1) · ^ 2) (-k)

variable (G) in
/-- The Hamiltonian, on the modes that the state uses. -/
structure Hamiltonian where
  /-- This is 1 on the modes of each species, and 0 elsewhere. -/
  modes : Fin 4 → G → ℝ
  /-- The kinetic energy of a plane wave. -/
  kinetic : G → ℝ
  /-- The Fourier transform of the interaction. -/
  potential : G → ℝ

namespace Hamiltonian

variable (H : Hamiltonian G) (w : Fin 4 → G → ℝ) (s : Fin 4)

/-- The exchange potential of all the modes of a species. -/
def field : G → ℝ := convolve I H.potential (H.modes s)

/-- The Hartree-Fock energy of a quasiparticle, less the energy of its own charge. -/
def level (k : G) : ℝ :=
  if s.1 % 2 = 0 then H.kinetic k - (H.field I (s + 1) (-k) + H.field I s k / 2)
  else H.field I s k / 2 - H.kinetic k

/-- The four orbitals, after species `s` has received the momentum `q`. -/
def pushed (q : G) (t : Fin 4) (k : G) : ℝ := if t = s then H.modes s k * w s (k - q) else w t k

/-- The orbitals live on the modes, and the potential is repulsive. -/
structure Allows : Prop where
  modes s k : H.modes s k = 0 ∧ w s k = 0 ∨ H.modes s k = 1 ∧ 0 ≤ w s k
  nonneg q : 0 ≤ H.potential q
  even q : H.potential (-q) = H.potential q

end Hamiltonian

variable [Fintype G] (τ : ℝ)

local infixl:70 " ∗ᵥ " => convolve (perVolume τ)

/-- The convolution of four functions. -/
def fourfold (f : Fin 4 → G → ℝ) : G → ℝ := f 0 ∗ᵥ (f 1 ∗ᵥ (f 2 ∗ᵥ f 3))

/-- We may convolve four functions in any order. -/
theorem fourfold_eq (f : Fin 4 → G → ℝ) (s r t u : Fin 4) (h : [s, r, t, u].Nodup) :
    fourfold τ f = f s ∗ᵥ f r ∗ᵥ (f t ∗ᵥ f u) := by
  have key {M} [CommSemigroup M] (f : Fin 4 → M) :
      f 0 * (f 1 * (f 2 * f 3)) = f s * f r * (f t * f u) := by
    have all := List.prod_toFinset (fun i => (f i : WithOne M)) h
    --> all : ∏ i ∈ [s, r, t, u].toFinset, ↑(f i) = (List.map (fun i => ↑(f i)) [s, r, t, u]).prod
    rw [eq_univ_of_card _ (List.toFinset_card_of_nodup h), Fin.prod_univ_four] at all
    --> all : ↑(f 0) * ↑(f 1) * ↑(f 2) * ↑(f 3) = (List.map (fun i => ↑(f i)) [s, r, t, u]).prod
    exact WithOne.coe_inj.1 (by simpa [mul_assoc] using all)
  exact @key _ { mul := (· ∗ᵥ ·), mul_assoc := convolve_assoc τ, mul_comm := convolve_comm τ } f

namespace Hamiltonian

variable (H : Hamiltonian G) (w : Fin 4 → G → ℝ) (s r : Fin 4)

/-- The Coulomb energy between the species `s` and `r` at second order, without the signs of their
charges. -/
def ladder : ℝ := perVolume τ fun q =>
  H.potential q * fourfold τ (fun t k => H.pushed w s q t k * H.pushed w r q t k) q

theorem ladder_comm : H.ladder τ w s r = H.ladder τ w r s := by
  simp only [ladder, mul_comm (H.pushed w s ..)]

variable {τ H w} (S : H.Allows w)
include S

omit [Fintype G] in
theorem Allows.modes_mul (k : G) :
    H.modes s k * w s k = w s k ∧ H.modes s k * H.modes s k = H.modes s k := by
  obtain h | h := S.modes s k <;> simp [h]

/-- The energy of one charge with itself is a one-body term. -/
theorem Allows.ladder_self :
    H.ladder τ w s s =
      perVolume τ fun k => bare (perVolume τ) w s k * H.field (perVolume τ) s k := by
  simp only [ladder, fourfold_eq τ _ s (s + 1) (s + 2) (s + 3) (by simp), pushed, add_eq_left,
    Fin.reduceEq, ite_false, ite_true, mul_mul_mul_comm _ (w _ _), S.modes_mul]
  --> ⊢ (perVolume τ fun q => H.potential q * convolve (perVolume τ) (convolve (perVolume τ) (fun k => H.modes s k * (w s (k - q) * w s (k - q))) fun k => w (s + 1) k * w (s + 1) k) (convolve (perVolume τ) (fun k => w (s + 2) k * w (s + 2) k) fun k => w (s + 3) k * w (s + 3) k) q) = …
  simp only [← sq, bare, convolve_comm τ (_ ∗ᵥ _) (w (s + 1) · ^ 2), convolve_assoc]
  generalize (w (s + 1) · ^ 2) ∗ᵥ _ = rest
  --> rest : G → ℝ
  --> ⊢ (perVolume τ fun q => H.potential q * convolve (perVolume τ) (fun k => H.modes s k * w s (k - q) ^ 2) rest q) = perVolume τ fun k => w s k ^ 2 * rest (-k) * field (perVolume τ) H s k
  simp only [field, convolve, perVolume, mul_sum]
  --> ⊢ ∑ x, ∑ i, τ * (H.potential x * (τ * (H.modes s i * w s (i - x) ^ 2 * rest (x - i)))) = ∑ x, ∑ i, τ * (w s x ^ 2 * rest (-x) * (τ * (H.potential i * H.modes s (x - i))))
  rw [sum_comm, sum_sum_shift]
  --> ⊢ ∑ q, ∑ k, τ * (H.potential k * (τ * (H.modes s (q + k) * w s (q + k - k) ^ 2 * rest (k - (q + k))))) = …
  refine sum_congr rfl fun k _ => Fintype.sum_equiv (.neg G) _ _ fun q => ?_
  --> k : G;  x✝ : k ∈ univ;  q : G
  --> ⊢ τ * (H.potential q * (τ * (H.modes s (k + q) * w s (k + q - q) ^ 2 * rest (q - (k + q))))) = τ * (w s k ^ 2 * rest (-k) * (τ * (H.potential ((Equiv.neg G) q) * H.modes s (k - (Equiv.neg G) q))))
  simp [S.even, -mul_eq_mul_left_iff]; /-> ⊢ τ * (H.potential q * (τ * (H.modes s (k + q) * w s k ^ 2 * rest (-k)))) = τ * (w s k ^ 2 * rest (-k) * (τ * (H.potential q * H.modes s (k + q)))) -/ ring

end Hamiltonian

end Jellium.Doubles

end

end Jellium.Upper.Doubles.Hamiltonian

section Jellium.Upper.Doubles.Cluster

/-!
# The cluster operator

`T` excites two electrons of opposite spins at the same point. We find its derivative `X` by a
creator, and the quantities that it conserves. We also introduce the operators that create a pair.

In a box of volume `1 / τ`,

    T = -τ ∑ w₀ k₀ w₁ k₁ w₂ k₂ w₃ k₃ a†(0, k₀) a†(1, k₁) a†(2, k₂) a†(3, k₃),

where the four momenta add up to zero. The vector `Ψ` is arbitrary in this file.
-/

open Finset Jellium.Fock Jellium.Boxes
open scoped ComplexInnerProductSpace

noncomputable section

namespace Jellium.Doubles

variable {G E : Type*} [AddCommGroup G] [Fintype G] [DecidableEq G] [NormedAddCommGroup E]
  [InnerProductSpace ℂ E] [CompleteSpace E]

variable (G E) in
/-- The orbitals `w` of the four quasiparticles, in a box of volume `1 / τ`. -/
structure Ansatz extends Quasiparticles G E where
  w : Fin 4 → G → ℝ
  τ : ℝ
  τ_pos : 0 < τ

/-- This conserved charge compares the number of species `s` with those of the others. -/
def surplus (s r : Fin 4) : ℝ := if r = s then 3 else -1

namespace Ansatz

open Quasiparticles

variable [FiniteDimensional ℂ E] (C : Ansatz G E) (Ψ : E) (s r : Fin 4) (p q : G) (y y' : G → ℝ)
  (u : E)

/-- The cluster operator. -/
def T : E →L[ℂ] E := (-C.τ : ℂ) • (LinearMap.proj 0 ∘ₗ C.quartet C.w).toContinuousLinearMap

/-- The derivative of `T` by one creator, which is its commutator with the annihilator. It creates
the three other species. -/
def X : E →L[ℂ] E :=
  ((-C.τ * speciesSign s * C.w s p : ℝ) : ℂ) •
    (LinearMap.proj (-p) ∘ₗ C.triple s C.w).toContinuousLinearMap

theorem X_apply :
    C.X s p u = ((-C.τ * speciesSign s * C.w s p : ℝ) : ℂ) • C.triple s C.w u (-p) := rfl

/-- Euler's identity, since `T` is linear in the creators of each species. -/
theorem T_apply : C.T u = ∑ p, star (C.a (s, p)) (C.X s p u) := by
  change (-C.τ : ℂ) • C.quartet C.w u 0 = _
  --> ⊢ -↑C.τ • (C.quartet C.w) u 0 = ∑ p, (star (C.a (s, p))) ((C.X s p) u)
  simp only [C.quartet_eq s, Pi.smul_apply, create_apply, X_apply, smul_sum, map_smul, zero_sub]
  --> ⊢ ∑ x, -↑C.τ • ↑(speciesSign s) • ↑(C.w s x) • (star (C.a (s, x))) ((C.triple s C.w) u (-x)) = ∑ p, ↑(-C.τ * speciesSign s * C.w s p) • (star (C.a (s, p))) ((C.triple s C.w) u (-p))
  exact sum_congr rfl fun _ _ => by module

variable {s} in
theorem map_X {O : E →L[ℂ] E} (h : ∀ r ≠ s, C.Passes r O (-1)) (p u) :
    O (C.X s p u) = -C.X s p (O u) := by
  rw [X_apply, X_apply, map_smul, map_triple _ _ _ h]; /-> ⊢ ↑(-C.τ * speciesSign s * C.w s p) • (-1) ^ 3 • (C.triple s C.w) (O u) (-p) = -(↑(-C.τ * speciesSign s * C.w s p) • (C.triple s C.w) (O u) (-p)) -/ module

theorem X_star (i) : C.X s p (star (C.a i) u) = -star (C.a i) (C.X s p u) := by
  rw [C.map_X fun r _ => C.passes_star r i, neg_neg]

theorem a_X : C.a (s, p) (C.X s q u) = -C.X s q (C.a (s, p) u) :=
  C.map_X (fun _ => passes_of_ne p) ..

theorem a_T : C.a (s, p) (C.T u) = C.T (C.a (s, p) u) + C.X s p u := by
  simp [C.T_apply s, C.car.apply_star, a_X, sum_add_distrib, add_comm]

/-! ### Pairs -/

/-- Creates the species `s` and `r` with the total momentum `q`. The amplitude `y` depends on the
momentum of the first. -/
def pair : E →L[ℂ] E := ∑ k, (y k : ℂ) • (star (C.a (s, k)) * star (C.a (r, q - k)))

/-- The mean number of quasiparticles in a mode. -/
def occupation : ℝ := ‖C.a (s, p) Ψ‖ ^ 2

omit [FiniteDimensional ℂ E] in
theorem pair_apply :
    C.pair s r q y u = ∑ k, (y k : ℂ) • star (C.a (s, k)) (star (C.a (r, q - k)) u) := by
  simp [pair]

omit [FiniteDimensional ℂ E] in
theorem star_pair_apply :
    star (C.pair s r q y) u = ∑ k, (y k : ℂ) • C.a (r, q - k) (C.a (s, k) u) := by simp [pair]

omit [FiniteDimensional ℂ E] in
theorem create_create :
    C.create s y (C.create r y' (uniform u)) q = C.pair s r q (fun k => y k * y' (q - k)) u := by
  rw [create_apply]; /-> ⊢ ∑ k, ↑(y k) • (star (C.a (s, k))) ((C.create r y') (uniform u) (q - k)) = … -/ simp only [create_uniform, pair_apply, map_smul, smul_smul, Complex.ofReal_mul]

variable {s r} in
omit [FiniteDimensional ℂ E] in
/-- Pairs are bosons, but for the quasiparticles that are in their way. -/
theorem pair_commutator (ne : s ≠ r) :
    star (C.pair s r p y) (C.pair s r q y' u) =
      C.pair s r q y' (star (C.pair s r p y) u) +
        ∑ k, (y k : ℂ) •
          ((y' k : ℂ) • ((if q = p then u else 0) - star (C.a (r, q - k)) (C.a (r, p - k) u)) -
            (y' (q - (p - k)) : ℂ) • star (C.a (s, q - (p - k))) (C.a (s, k) u)) := by
  simp only [star_pair_apply, map_sum, map_smul, ← sum_add_distrib, ← smul_add]
  --> ⊢ ∑ k, ↑(y k) • (C.a (r, p - k)) ((C.a (s, k)) ((C.pair s r q y') u)) = ∑ x, ↑(y x) • ((C.pair s r q y') ((C.a (r, p - x)) ((C.a (s, x)) u)) + (↑(y' x) • ((if q = p then u else 0) - (star (C.a (r, q - x))) ((C.a (r, p - x)) u)) - ↑(y' (q - (p - x))) • (star (C.a (s, q - (p - x)))) ((C.a (s, x)) u)))
  congr! 2 with k
  --> k : G;  a✝ : k ∈ univ
  --> ⊢ … = (C.pair s r q y') ((C.a (r, p - k)) ((C.a (s, k)) u)) + (↑(y' k) • ((if q = p then u else 0) - (star (C.a (r, q - k))) ((C.a (r, p - k)) u)) - ↑(y' (q - (p - k))) • (star (C.a (s, q - (p - k)))) ((C.a (s, k)) u))
  have e (j) : q - j = p - k ↔ q - (p - k) = j := sub_eq_iff_comm
  simp only [pair_apply, map_sum, map_smul]
  --> ⊢ ∑ x, ↑(y' x) • (C.a (r, p - k)) ((C.a (s, k)) ((star (C.a (s, x))) ((star (C.a (r, q - x))) u))) = ∑ k_1, ↑(y' k_1) • (star (C.a (s, k_1))) ((star (C.a (r, q - k_1))) ((C.a (r, p - k)) ((C.a (s, k)) u))) + …
  simp [C.car.apply_star, ne, ne.symm, apply_ite (C.a _), apply_ite ⇑(star (C.a _)), smul_sub,
    sum_add_distrib, e, sub_eq_iff_eq_add (c := k)]
  --> ⊢ (if q = p then y' k • u else 0) - y' k • … + (∑ x, y' x • (star (C.a (s, x))) ((star (C.a (r, q - x))) ((C.a (r, p - k)) ((C.a (s, k)) u))) - y' (q - (p - k)) • …) = ∑ x, y' x • (star (C.a (s, x))) ((star (C.a (r, q - x))) ((C.a (r, p - k)) ((C.a (s, k)) u))) + ((if q = p then y' k • u else 0) - y' k • (star (C.a (r, q - k))) ((C.a (r, p - k)) u) - y' (q - (p - k)) • (star (C.a (s, q - (p - k)))) ((C.a (s, k)) u))
  abel

variable {Ψ s r} in
omit [FiniteDimensional ℂ E] in
/-- The weight of creating a pair is that of destroying it, plus that of the modes that are free. -/
theorem norm_pair_sq (one : ‖Ψ‖ = 1) (ne : s ≠ r) :
    ‖C.pair s r q y Ψ‖ ^ 2 = ‖star (C.pair s r q y) Ψ‖ ^ 2 +
      ∑ k, y k ^ 2 * (1 - C.occupation Ψ s k - C.occupation Ψ r (q - k)) := by
  rw [norm_sq_eq_re, ← (inner_star_apply ..).2, C.pair_commutator _ _ _ _ _ ne, inner_add_right,
    ← (inner_star_apply ..).1]
  --> ⊢ (⟪(star (C.pair s r q y)) Ψ, (star (C.pair s r q y)) Ψ⟫ + ⟪Ψ, ∑ k, ↑(y k) • (↑(y k) • ((if q = q then Ψ else 0) - (star (C.a (r, q - k))) ((C.a (r, q - k)) Ψ)) - ↑(y (q - (q - k))) • (star (C.a (s, q - (q - k)))) ((C.a (s, k)) Ψ))⟫).re = …
  simp only [inner_sum, inner_smul_right, inner_sub_right, inner_star_apply (C.a _), sub_sub_cancel,
    ite_true, Complex.add_re, Complex.re_sum, Complex.re_ofReal_mul, Complex.sub_re,
    ← norm_sq_eq_re, one, occupation]
  --> ⊢ ‖(star (C.pair s r q y)) Ψ‖ ^ 2 + ∑ x, y x * (y x * (1 ^ 2 - ‖(C.a (r, q - x)) Ψ‖ ^ 2) - y x * ‖(C.a (s, x)) Ψ‖ ^ 2) = ‖(star (C.pair s r q y)) Ψ‖ ^ 2 + ∑ k, y k ^ 2 * (1 - ‖(C.a (s, k)) Ψ‖ ^ 2 - ‖(C.a (r, q - k)) Ψ‖ ^ 2)
  congr! 2; /-> a✝ : x✝ ∈ univ  ⊢ y x✝ * (y x✝ * (1 ^ 2 - ‖(C.a (r, q - x✝)) Ψ‖ ^ 2) - y x✝ * ‖(C.a (s, x✝)) Ψ‖ ^ 2) = y x✝ ^ 2 * (1 - ‖(C.a (s, x✝)) Ψ‖ ^ 2 - ‖(C.a (r, q - x✝)) Ψ‖ ^ 2) -/ ring

variable {Ψ} in
omit [AddCommGroup G] [Fintype G] [FiniteDimensional ℂ E] in
theorem norm_star_sq (one : ‖Ψ‖ = 1) : ‖star (C.a (s, p)) Ψ‖ ^ 2 = 1 - C.occupation Ψ s p := by
  rw [norm_sq_eq_re, C.car.inner_star_star, ite_eq_left rfl, Complex.sub_re, ← norm_sq_eq_re,
    ← norm_sq_eq_re, one, one_pow, occupation]

omit [FiniteDimensional ℂ E] in
theorem pair_star (i u) :
    C.pair s r q y (star (C.a i) u) = star (C.a i) (C.pair s r q y u) := by
  simp only [pair_apply, map_sum, map_smul, fun r k => C.car.star_anticomm (r, k) i, map_neg,
    neg_neg]

/-! ### Conserved charges -/

/-- No term of `T` changes the sum of `c`. -/
def Conserves (c : Fin 4 × G → ℝ) : Prop :=
  ∀ i j k l, i + j + k + l = 0 →
    C.w 0 i * C.w 1 j * C.w 2 k * C.w 3 l ≠ 0 → c (0, i) + c (1, j) + c (2, k) + c (3, l) = 0

/-- The vector agrees with the sea in everything that `T` conserves. -/
def Reaches : Prop := ∀ c, C.Conserves c → HasTotal C.a c 0 Ψ

/-- The vector has the surplus `x` of species `s`. -/
abbrev HasSurplus (x : ℝ) (u : E) : Prop := HasTotal C.a (surplus s ·.1) x u

omit [FiniteDimensional ℂ E] [Fintype G] in
theorem conserves_surplus : C.Conserves (surplus s ·.1) := fun _ _ _ _ _ _ => by
  --> ⊢ (fun x => surplus s x.1) (0, x✝⁵) + (fun x => surplus s x.1) (1, x✝⁴) + (fun x => surplus s x.1) (2, x✝³) + (fun x => surplus s x.1) (3, x✝²) = 0
  fin_cases s <;> simp [surplus] <;> norm_num

variable {C Ψ u} {c : Fin 4 × G → ℝ} {x : ℝ}

omit [AddCommGroup G] [FiniteDimensional ℂ E] in
theorem hasTotal_iff : HasTotal C.a c x u ↔ counter C.a c u = (x : ℂ) • u := by
  simp [HasTotal, counter]

/-- A conserved charge commutes with `T`. -/
theorem Conserves.commute (h : C.Conserves c) : Commute (counter C.a c) C.T := by
  have step (i u) : counter C.a c (star (C.a i) u) =
      star (C.a i) (counter C.a c u) + (c i : ℂ) • star (C.a i) u := by
    simp [counter, C.car.apply_star, C.car.star_anticomm _ i (C.a _ u), sum_add_distrib, apply_ite,
      add_comm]
  ext u
  --> u : E  ⊢ (counter C.a c * C.T) u = (C.T * counter C.a c) u
  change counter C.a c ((-C.τ : ℂ) • C.quartet C.w u 0) =
    (-C.τ : ℂ) • C.quartet C.w (counter C.a c u) 0
  simp only [quartet, triple, LinearMap.comp_apply, zero_add, C.create_apply 0, C.create_apply 1,
    C.create_apply 2, create_uniform, map_sum, map_smul, smul_sum]
  refine sum_congr rfl fun i _ => sum_congr rfl fun j _ => sum_congr rfl fun k _ => ?_
  --> i : G;  x✝² : i ∈ univ;  j : G;  x✝¹ : j ∈ univ;  k : G;  x✝ : k ∈ univ
  --> ⊢ -↑C.τ • ↑(C.w 0 i) • ↑(C.w 1 j) • ↑(C.w 2 k) • ↑(C.w 3 (0 - i - j - k)) • (counter C.a c) ((star (C.a (0, i))) ((star (C.a (1, j))) ((star (C.a (2, k))) ((star (C.a (3, 0 - i - j - k))) u)))) = -↑C.τ • ↑(C.w 0 i) • ↑(C.w 1 j) • ↑(C.w 2 k) • ↑(C.w 3 (0 - i - j - k)) • (star (C.a (0, i))) ((star (C.a (1, j))) ((star (C.a (2, k))) ((star (C.a (3, 0 - i - j - k))) ((counter C.a c) u))))
  have := congrArg Complex.ofReal
    (mul_eq_zero.2 (or_iff_not_imp_left.2 (h i j k (0 - i - j - k) (by abel))))
  --> this : ↑(C.w 0 i * C.w 1 j * C.w 2 k * C.w 3 (0 - i - j - k) * (c (0, i) + c (1, j) + c (2, k) + c (3, 0 - i - j - k))) = ↑0
  simp only [step, map_add, map_smul]
  push_cast at this
  --> this : ↑(C.w 0 i) * ↑(C.w 1 j) * ↑(C.w 2 k) * ↑(C.w 3 (0 - i - j - k)) * (↑(c (0, i)) + ↑(c (1, j)) + ↑(c (2, k)) + ↑(c (3, 0 - i - j - k))) = 0
  --> ⊢ (long)
  match_scalars <;> grobner

omit [FiniteDimensional ℂ E] in
/-- A mode that `T` never fills stays empty. -/
theorem Reaches.empty (h : C.Reaches Ψ) (zero : C.w s p = 0) : C.a (s, p) Ψ = 0 := by
  simpa using (h (if · = (s, p) then 1 else 0) fun _ _ _ _ _ _ => by grind).sum_norm_sq

variable {s}

omit [FiniteDimensional ℂ E] [AddCommGroup G] in
theorem HasSurplus.create (h : C.HasSurplus s x u) :
    C.HasSurplus s (x + surplus s r) (star (C.a (r, p)) u) := C.car.hasTotal_star h _

omit [FiniteDimensional ℂ E] [AddCommGroup G] in
theorem HasSurplus.destroy (h : C.HasSurplus s x u) :
    C.HasSurplus s (x - surplus s r) (C.a (r, p) u) := C.car.hasTotal h _

variable (s) in
omit [FiniteDimensional ℂ E] in
/-- How creating or destroying a pair changes a surplus. -/
theorem HasSurplus.pair {t} (h : C.HasSurplus t x u) :
    C.HasSurplus t (x + surplus t r + surplus t s) (C.pair s r q y u) ∧
    C.HasSurplus t (x - surplus t s - surplus t r) (star (C.pair s r q y) u) := by
  rw [pair_apply, star_pair_apply]
  --> ⊢ C.HasSurplus t (x + surplus t r + surplus t s) (∑ k, ↑(y k) • (star (C.a (s, k))) ((star (C.a (r, q - k))) u)) ∧ C.HasSurplus t (x - surplus t s - surplus t r) (∑ k, ↑(y k) • (C.a (r, q - k)) ((C.a (s, k)) u))
  exact ⟨.sum fun _ => .smul ((h.create ..).create ..) _,
    .sum fun _ => .smul ((h.destroy ..).destroy ..) _⟩

end Ansatz

end Jellium.Doubles

end

end Jellium.Upper.Doubles.Cluster

section Jellium.Upper.Doubles.Density

/-!
# The energy, in terms of quasiparticles

A Fourier component of the density creates a pair, destroys one, or scatters a quasiparticle. Most
of the cross terms vanish on a vector with equally many quasiparticles of each species. So its
energy is that of Hartree and Fock, plus the few terms of `excess`.

That identity is `boxEnergy_eq`. It involves no estimates, and holds for any vector that keeps what
`T` conserves.
-/

open Finset Jellium.Fock Jellium.Boxes
open scoped ComplexInnerProductSpace

noncomputable section

namespace Jellium.Doubles

variable {G E : Type*} [AddCommGroup G] [Fintype G] [DecidableEq G] [NormedAddCommGroup E]
  [InnerProductSpace ℂ E] [CompleteSpace E] [FiniteDimensional ℂ E] (C : Ansatz G E) (Ψ : E)
  (H : Hamiltonian G) (σ : Bool) (s : Fin 4) (k q : G)

/-- The species of the excited electrons of a spin. Their holes come next. -/
def excited : Fin 4 := bif σ then 0 else 2

/-- This is 1 in the Fermi sea. A hole has the opposite momentum of the missing electron. -/
def Hamiltonian.filled : ℝ := H.modes (excited σ + 1) (-k)

/-- This is 1 on the plane waves that the state uses. -/
def Hamiltonian.used : ℝ := H.modes (excited σ) k + H.filled σ k

namespace Ansatz

/-- The part of the density that creates a pair, which consists of the electron `s` and the hole
`s + 1`. -/
def wave : E →L[ℂ] E := C.pair s (s + 1) q fun k => H.modes s k * H.modes (s + 1) (q - k)

/-- The part of the density that scatters one species, without the sign of its charge. -/
def scatter : E →L[ℂ] E :=
  ∑ k, ((H.modes s k * H.modes s (k - q) : ℝ) : ℂ) • (star (C.a (s, k)) * C.a (s, k - q))

omit [FiniteDimensional ℂ E] in
theorem scatter_apply :
    C.scatter H s q Ψ =
      ∑ k, ((H.modes s k * H.modes s (k - q) : ℝ) : ℂ) • star (C.a (s, k)) (C.a (s, k - q) Ψ) := by
  simp [scatter]

omit [FiniteDimensional ℂ E] in
theorem triple_pushed : C.triple s (H.pushed C.w s q) = C.triple s C.w := by
  unfold Quasiparticles.triple Hamiltonian.pushed; /-> ⊢ (C.create (s + 1) fun k => if s + 1 = s then H.modes s k * C.w s (k - q) else C.w (s + 1) k) ∘ₗ (C.create (s + 2) fun k => if s + 2 = s then H.modes s k * C.w s (k - q) else C.w (s + 2) k) ∘ₗ (C.create (s + 3) fun k => if s + 3 = s then H.modes s k * C.w s (k - q) else C.w (s + 3) k) ∘ₗ uniform = C.create (s + 1) (C.w (s + 1)) ∘ₗ C.create (s + 2) (C.w (s + 2)) ∘ₗ C.create (s + 3) (C.w (s + 3)) ∘ₗ uniform -/ simp

variable {H} in
/-- Scattering only changes one orbital of `T`. -/
theorem sum_star_X (S : H.Allows C.w) :
    ∑ k, ((H.modes s k * H.modes s (k - q) : ℝ) : ℂ) • star (C.a (s, k)) (C.X s (k - q) Ψ) =
      (-C.τ : ℂ) • C.quartet (H.pushed C.w s q) Ψ q := by
  simp only [C.quartet_eq s, triple_pushed, X_apply, Pi.smul_apply, C.create_apply, smul_sum,
    map_smul, neg_sub, Hamiltonian.pushed, ite_true]
  --> ⊢ ∑ x, ↑(H.modes s x * H.modes s (x - q)) • ↑(-C.τ * speciesSign s * C.w s (x - q)) • (star (C.a (s, x))) ((C.triple s C.w) Ψ (q - x)) = ∑ x, -↑C.τ • ↑(speciesSign s) • ↑(H.modes s x * C.w s (x - q)) • (star (C.a (s, x))) ((C.triple s C.w) Ψ (q - x))
  exact sum_congr rfl fun k _ => by nth_rw 2 [← (S.modes_mul s _).1]; /-> k : G;  x✝ : k ∈ univ  ⊢ ↑(H.modes s k * H.modes s (k - q)) • ↑(-C.τ * speciesSign s * C.w s (k - q)) • (star (C.a (s, k))) ((C.triple s C.w) Ψ (q - k)) = -↑C.τ • ↑(speciesSign s) • ↑(H.modes s k * (H.modes s (k - q) * C.w s (k - q))) • (star (C.a (s, k))) ((C.triple s C.w) Ψ (q - k)) -/ module

/-- The amplitude of two opposite waves, one of each spin. -/
def interference : ℝ := ⟪Ψ, C.wave H 2 (-q) (C.wave H 0 q Ψ)⟫.re

/-- The energy per volume, less that of the sea: levels, waves, their interference, and charges. -/
def excess : ℝ :=
  ∑ s, C.τ * ∑ k, C.occupation Ψ s k * H.level (perVolume C.τ) s k +
    C.τ ^ 2 * ∑ q, H.potential q * (‖star (C.wave H 0 q) Ψ‖ ^ 2 + ‖star (C.wave H 2 (-q)) Ψ‖ ^ 2 +
      2 * C.interference Ψ H q + 2⁻¹ * variance Ψ (∑ s, (speciesSign s : ℂ) • C.scatter H s q Ψ))

/-- The annihilation operators of the electrons. -/
def electron (i : Bool × G) : E →L[ℂ] E :=
  if H.filled i.1 i.2 = 0 then C.a (excited i.1, i.2) else star (C.a (excited i.1 + 1, -i.2))

omit [FiniteDimensional ℂ E] [Fintype G] in
/-- The electrons are fermions too. -/
theorem isCAR_electron : IsCAR (C.electron H) := by
  have index : ∀ σ σ', (excited σ = excited σ' ↔ σ = σ') ∧ excited σ ≠ excited σ' + 1 ∧
      excited σ + 1 ≠ excited σ' := by decide
  constructor <;> rintro ⟨σ, k⟩ ⟨σ', l⟩ u <;> by_cases a : H.filled σ k = 0 <;>
    by_cases b : H.filled σ' l = 0 <;> simp [electron, a, b, C.car.apply_star, index]
  --> σ : Bool;  k : G;  σ' : Bool;  l : G;  u : E;  a : H.filled σ k = 0;  b : H.filled σ' l = 0
  --> ⊢ (C.a (excited σ, k)) ((C.a (excited σ', l)) u) = -(C.a (excited σ', l)) ((C.a (excited σ, k)) u)
  · exact C.car.anticomm ..
  --> σ : Bool;  k : G;  σ' : Bool;  l : G;  u : E;  a : ¬H.filled σ k = 0;  b : ¬H.filled σ' l = 0
  --> ⊢ (star (C.a (excited σ + 1, -k))) ((star (C.a (excited σ' + 1, -l))) u) = -(star (C.a (excited σ' + 1, -l))) ((star (C.a (excited σ + 1, -k))) u)
  · exact C.car.star_anticomm ..
  --> σ : Bool;  k : G;  σ' : Bool;  l : G;  u : E;  a : H.filled σ k = 0;  b : ¬H.filled σ' l = 0
  --> ⊢ (star (C.a (excited σ, k))) ((star (C.a (excited σ' + 1, -l))) u) = (if σ = σ' ∧ k = l then u else 0) - (star (C.a (excited σ' + 1, -l))) ((star (C.a (excited σ, k))) u)
  · rw [ite_eq_right (by grind), C.car.star_anticomm, zero_sub]
  --> σ : Bool;  k : G;  σ' : Bool;  l : G;  u : E;  a : ¬H.filled σ k = 0;  b : H.filled σ' l = 0
  --> ⊢ (C.a (excited σ + 1, -k)) ((C.a (excited σ', l)) u) = (if σ = σ' ∧ k = l then u else 0) - (C.a (excited σ', l)) ((C.a (excited σ + 1, -k)) u)
  · rw [ite_eq_right (by grind), C.car.anticomm, zero_sub]
  --> σ : Bool;  k : G;  σ' : Bool;  l : G;  u : E;  a : ¬H.filled σ k = 0;  b : ¬H.filled σ' l = 0
  --> ⊢ (if σ' = σ ∧ l = k then u else 0) = if σ = σ' ∧ k = l then u else 0
  · grind

/-- The vector describes a state of the electrons. -/
structure Describes : Prop extends H.Allows C.w where
  /-- No electron is excited into the sea. -/
  apart σ k : H.modes (excited σ) k * H.filled σ k = 0
  reaches : C.Reaches Ψ
  norm : ‖Ψ‖ = 1

variable {C Ψ H} (S : C.Describes Ψ H)
include S

omit [FiniteDimensional ℂ E] in
/-- A plane wave is unused, or above the sea, or in it. -/
theorem mode_cases :
    letI s := excited σ
    (H.modes s k = 0 ∧ C.a (s, k) Ψ = 0 ∨ H.modes s k = 1) ∧ H.modes (s + 1) (-k) = 0 ∧
    C.a (s + 1, -k) Ψ = 0 ∨
    H.modes s k = 0 ∧ C.a (s, k) Ψ = 0 ∧ H.modes (s + 1) (-k) = 1 := by
  have := S.apart σ k
  --> this : H.modes (excited σ) k * H.filled σ k = 0
  obtain a | a := S.modes (excited σ) k <;> obtain b | b := S.modes (excited σ + 1) (-k) <;>
    simp [Hamiltonian.filled, S.reaches.empty, a, b] at this ⊢

omit [FiniteDimensional ℂ E] in
theorem norm_electron_sq :
    ‖C.electron H (σ, k) Ψ‖ ^ 2 =
      H.filled σ k + C.occupation Ψ (excited σ) k - C.occupation Ψ (excited σ + 1) (-k) := by
  obtain h | h := mode_cases σ k S <;>
    simp [electron, Hamiltonian.filled, C.norm_star_sq _ _ S.norm, occupation, h]

omit [FiniteDimensional ℂ E] in
theorem used_cases : H.used σ k = 0 ∧ C.electron H (σ, k) Ψ = 0 ∨ H.used σ k = 1 := by
  obtain ⟨h | h, h'⟩ | ⟨h, h'⟩ := mode_cases σ k S <;>
    simp [electron, Hamiltonian.used, Hamiltonian.filled, h, h']

omit [FiniteDimensional ℂ E] in
/-- The electrons keep every total that `T` conserves. -/
theorem hasTotal_electron {c : Bool × G → ℝ}
    (h : C.Conserves fun (s, k) => ![c (true, k), -c (true, -k), c (false, k), -c (false, -k)] s) :
    HasTotal (C.electron H) c (∑ σ, ∑ k, c (σ, k) * H.filled σ k) Ψ := by
  let n (i) := star (C.a i) (C.a i Ψ)
  have each (σ k) : star (C.electron H (σ, k)) (C.electron H (σ, k) Ψ) =
      (H.filled σ k : ℂ) • Ψ + (n (excited σ, k) - n (excited σ + 1, -k)) := by
    obtain h | h := mode_cases σ k S <;>
      simp [electron, Hamiltonian.filled, C.car.apply_star, n, h, sub_eq_add_neg]
  simp only [HasTotal, Fintype.sum_prod_type, each, smul_add, sum_add_distrib, smul_smul,
    ← sum_smul]
  --> ⊢ (∑ x, ∑ x_1, ↑(c (x, x_1)) * ↑(H.filled x x_1)) • Ψ + ∑ x, ∑ x_1, ↑(c (x, x_1)) • (n (excited x, x_1) - n (excited x + 1, -x_1)) = ↑(∑ σ, ∑ k, c (σ, k) * H.filled σ k) • Ψ
  push_cast
  --> ⊢ … = (∑ x, ∑ x_1, ↑(c (x, x_1)) * ↑(H.filled x x_1)) • Ψ
  rw [add_eq_left, ← (S.reaches _ h).trans (zero_smul ℂ _)]
  --> ⊢ … = ∑ i, ↑((fun x => match x with | (s, k) => ![c (true, k), -c (true, -k), c (false, k), -c (false, -k)] s) i) • (star (C.a i)) ((C.a i) Ψ)
  simp only [smul_sub, sum_sub_distrib]
  --> ⊢ ∑ x, ∑ x_1, ↑(c (x, x_1)) • n (excited x, x_1) - ∑ x, ∑ x_1, ↑(c (x, x_1)) • n (excited x + 1, -x_1) = ∑ x, ↑(![c (true, x.2), -c (true, -x.2), c (false, x.2), -c (false, -x.2)] x.1) • (star (C.a x)) ((C.a x) Ψ)
  conv_lhs => enter [2, 2, σ]; rw [← sum_opposite]
  --> ⊢ … - ∑ σ, ∑ q, ↑(c (σ, -q)) • n (excited σ + 1, - -q) = …
  simp [Fintype.sum_prod_type, Fin.sum_univ_four, excited, n]
  abel

omit [FiniteDimensional ℂ E] in
/-- The density of one spin, in terms of quasiparticles. -/
theorem exists_density_eq :
    letI s := excited σ
    ∃ z : ℂ, ∑ k, (H.used σ k : ℂ) • star (C.electron H (σ, k)) (C.electron H (σ, k - q) Ψ) =
      z • Ψ + C.wave H s q Ψ + C.scatter H s q Ψ + star (C.wave H s (-q)) Ψ -
        C.scatter H (s + 1) q Ψ := by
  use ∑ k, if q = 0 then (H.modes (excited σ + 1) (-k) * H.modes (excited σ + 1) (q - k)) else 0
  --> ⊢ … = (∑ k, if q = 0 then ↑(H.modes (excited σ + 1) (-k)) * ↑(H.modes (excited σ + 1) (q - k)) else 0) • Ψ + (C.wave H (excited σ) q) Ψ + (C.scatter H (excited σ) q) Ψ + … - (C.scatter H (excited σ + 1) q) Ψ
  simp only [wave, pair_apply, star_pair_apply, scatter_apply, sum_smul]
  conv_rhs => enter [2]; rw [← sum_reflect q]
  conv_rhs => enter [1, 2]; rw [← sum_shift (-q)]
  simp only [← sum_add_distrib, ← sum_sub_distrib, sub_add_cancel_right, sub_sub_cancel_left]
  refine sum_congr rfl fun k _ => ?_
  --> k : G;  x✝ : k ∈ univ  ⊢ (long)
  have second := mode_cases σ (k - q) S
  --> second : (H.modes (excited σ) (k - q) = 0 ∧ (C.a (excited σ, k - q)) Ψ = 0 ∨ H.modes (excited σ) (k - q) = 1) ∧ H.modes (excited σ + 1) (-(k - q)) = 0 ∧ (C.a (excited σ + 1, -(k - q))) Ψ = 0 ∨ H.modes (excited σ) (k - q) = 0 ∧ (C.a (excited σ, k - q)) Ψ = 0 ∧ H.modes (excited σ + 1) (-(k - q)) = 1
  --> ⊢ (long)
  rw [neg_sub] at second
  --> second : … ∧ H.modes (excited σ + 1) (q - k) = 0 ∧ (C.a (excited σ + 1, q - k)) Ψ = 0 ∨ H.modes (excited σ) (k - q) = 0 ∧ (C.a (excited σ, k - q)) Ψ = 0 ∧ H.modes (excited σ + 1) (q - k) = 1
  --> ⊢ (long)
  obtain ⟨a | a, a'⟩ | ⟨a, a'⟩ := mode_cases σ k S <;> obtain ⟨b | b, b'⟩ | ⟨b, b'⟩ := second <;>
    simp [electron, Hamiltonian.used, Hamiltonian.filled, ← sub_eq_add_neg, C.car.apply_star, a, a',
      b, b']

omit [FiniteDimensional ℂ E] in
/-- The variance of the density. We split that into three parts with different surpluses, which
don't interfere. -/
theorem variance_density :
    variance Ψ (density (C.electron H) H.used Ψ q) =
      ∑ σ, (‖C.wave H (excited σ) q Ψ‖ ^ 2 + ‖star (C.wave H (excited σ) (-q)) Ψ‖ ^ 2) +
        2 * (C.interference Ψ H q + C.interference Ψ H (-q)) +
        variance Ψ (∑ s, (speciesSign s : ℂ) • C.scatter H s q Ψ) := by
  choose z e using fun σ => exists_density_eq σ q S
  --> z : Bool → ℂ
  --> e : ∀ (σ : Bool), ∑ k, ↑(H.used σ k) • (star (C.electron H (σ, k))) ((C.electron H (σ, k - q)) Ψ) = z σ • Ψ + (C.wave H (excited σ) q) Ψ + (C.scatter H (excited σ) q) Ψ + (star (C.wave H (excited σ) (-q))) Ψ - (C.scatter H (excited σ + 1) q) Ψ
  set rest := ∑ s, (speciesSign s : ℂ) • C.scatter H s q Ψ
  -- Creating a pair of one spin changes the surplus as destroying one of the other spin does.
  --> ⊢ … = … + variance Ψ rest
  let x (s r) := C.wave H s q Ψ + star (C.wave H r (-q)) Ψ
  have split : density (C.electron H) H.used Ψ q =
      (z true + z false) • Ψ + x 0 2 + x 2 0 + rest := by
    simp only [density, e]
    --> ⊢ ∑ x, (z x • Ψ + (C.wave H (excited x) q) Ψ + (C.scatter H (excited x) q) Ψ + (star (C.wave H (excited x) (-q))) Ψ - (C.scatter H (excited x + 1) q) Ψ) = …
    simp [excited, rest, x, Fin.sum_univ_four, speciesSign]
    module
  have state : C.HasSurplus 0 0 Ψ := S.reaches _ (C.conserves_surplus 0)
  obtain ⟨up, down⟩ : C.HasSurplus 0 2 (x 0 2) ∧ C.HasSurplus 0 (-2) (x 2 0) := by
    constructor <;>
      refine (sector ..).add_mem ((state.pair ..).1.congr ?_) ((state.pair ..).2.congr ?_) <;>
      simp [surplus] <;> norm_num
  have even : C.HasSurplus 0 0 (rest - ⟪Ψ, rest⟫ • Ψ) :=
    .sub (.sum fun s => .smul (C.scatter_apply .. ▸
        .sum fun _ => .smul (((state.destroy ..).create ..).congr (by simp)) _) _)
      (state.smul _)
  have zero {a b u v} (h : C.HasSurplus 0 a u) (h' : C.HasSurplus 0 b v) (ne : a ≠ b := by
      norm_num) :=
    not_imp_comm.1 (h.eq_of_inner h') ne
  --> zero : ∀ {a b : ℝ} {u v : E}, C.HasSurplus 0 a u → C.HasSurplus 0 b v → autoParam (a ≠ b) variance_density._auto_1_5 → ⟪u, v⟫ = 0
  have centred : density (C.electron H) H.used Ψ q - ⟪Ψ, density (C.electron H) H.used Ψ q⟫ • Ψ =
      x 0 2 + x 2 0 + (rest - ⟪Ψ, rest⟫ • Ψ) := by
    simp [split, S.norm, zero state up, zero state down]; /-> ⊢ (z true + z false) • Ψ + x 0 2 + x 2 0 + rest - (z true + z false + ⟪Ψ, rest⟫) • Ψ = … -/ module
  -- Within each part, the cross term is the interference.
  have comm : C.wave H 0 (-q) (C.wave H 2 q Ψ) = C.wave H 2 q (C.wave H 0 (-q) Ψ) := by
    simp only [wave, C.pair_apply 2, map_sum, map_smul, pair_star]
  rw [variance, centred, norm_add_sq (𝕜 := ℂ), norm_add_sq (𝕜 := ℂ), inner_add_left (x 0 2),
    zero up down, zero up even, zero down even]
  --> ⊢ ‖x 0 2‖ ^ 2 + 2 * RCLike.re 0 + ‖x 2 0‖ ^ 2 + 2 * RCLike.re (0 + 0) + ‖rest - ⟪Ψ, rest⟫ • Ψ‖ ^ 2 = …
  simp only [x, norm_add_sq (𝕜 := ℂ), inner_star_apply, comm, interference, re_inner_comm Ψ]
  simp [excited, variance]; ring

omit [FiniteDimensional ℂ E] in
/-- The one-body terms of a spin: Pauli blocking, and the energy that each electron has with
itself. -/
theorem one_body (even : ∀ k, H.kinetic (-k) = H.kinetic k) :
    letI s := excited σ
    C.τ * ∑ k, H.kinetic k * ‖C.electron H (σ, k) Ψ‖ ^ 2 +
        C.τ ^ 2 / 2 * ∑ q, H.potential q * (‖C.wave H s q Ψ‖ ^ 2 - ‖star (C.wave H s q) Ψ‖ ^ 2 -
          ∑ k, H.used σ k * ‖C.electron H (σ, k - q) Ψ‖ ^ 2) =
      C.τ * ∑ k, H.kinetic k * H.filled σ k -
        element C.τ (H.filled σ) (H.filled σ) H.potential / 2 +
        C.τ * ∑ k, C.occupation Ψ s k * H.level (perVolume C.τ) s k +
        C.τ * ∑ k, C.occupation Ψ (s + 1) k * H.level (perVolume C.τ) (s + 1) k := by
  have parity : (excited σ).1 % 2 = 0 ∧ (excited σ + 1).1 % 2 = 1 := by cases σ <;> decide
  have blocked (s r k l) :
      (H.modes s k * H.modes r l) ^ 2 * (1 - C.occupation Ψ s k - C.occupation Ψ r l) =
        H.modes s k * H.modes r l - C.occupation Ψ s k * H.modes r l -
          H.modes s k * C.occupation Ψ r l := by
    obtain a | a := S.modes s k <;> obtain b | b := S.modes r l <;>
      simp [occupation, S.reaches.empty, a, b]
  have hole (k) : H.field (perVolume C.τ) (excited σ + 1) (-k) =
      convolve (perVolume C.τ) H.potential (H.filled σ) k :=
    congrArg (C.τ * ·)
      ((sum_opposite _).symm.trans (by simp [S.even, Hamiltonian.filled, neg_add_eq_sub]))
  conv_rhs => enter [2, 2]; rw [← sum_opposite]
  --> ⊢ … = … + C.τ * ∑ q, C.occupation Ψ (excited σ + 1) (-q) * Hamiltonian.level (perVolume C.τ) H (excited σ + 1) (-q)
  simp only [wave, C.norm_pair_sq (s := excited σ) (r := excited σ + 1) _ _ S.norm (by simp),
    blocked, add_sub_cancel_left, norm_electron_sq _ _ S, Hamiltonian.level, parity, one_ne_zero,
    ite_true, ite_false, hole, even]
  -- Only the symmetry of the potential is needed.
  linear_combination (norm := skip)
    element_comm C.τ (C.occupation Ψ (excited σ)) (H.used σ) S.even / 2 +
      element_comm C.τ (H.filled σ) (C.occupation Ψ (excited σ + 1) <| -·) S.even / 2
  simp only [← sum_sub_distrib, mul_sum]
  rw [sum_comm]
  simp only [element, perVolume, mul_sum, sum_div, ← sum_add_distrib, ← sum_sub_distrib]
  refine sum_eq_zero fun k _ => ?_
  --> k : G;  x✝ : k ∈ univ  ⊢ (long)
  ring_nf
  simp only [Hamiltonian.field, convolve, perVolume, mul_sum, sum_mul, ← sum_add_distrib,
    Hamiltonian.used, Hamiltonian.filled, neg_sub]
  exact sum_eq_zero fun q _ => by ring

omit [FiniteDimensional ℂ E] in
/-- **The energy per volume.** -/
theorem boxEnergy_eq (even : ∀ k, H.kinetic (-k) = H.kinetic k) :
    boxEnergy (C.electron H) H.used Ψ C.τ H.kinetic H.potential =
      ∑ σ, (C.τ * ∑ k, H.kinetic k * H.filled σ k -
        element C.τ (H.filled σ) (H.filled σ) H.potential / 2) + C.excess Ψ H := by
  -- The potential is even, so opposite waves count alike.
  have reverse (f : G → ℝ) : ∑ q, H.potential q * f (-q) = ∑ q, H.potential q * f q := by
    rw [← sum_opposite]; /-> ⊢ ∑ q, H.potential (-q) * f (- -q) = ∑ q, H.potential q * f q -/ simp [S.even]
  linear_combination (norm := skip) one_body true S even + one_body false S even
  simp only [boxEnergy, excess, pairSpectrum, variance_density _ S, Fintype.sum_bool, excited,
    Fin.sum_univ_four, Bool.cond_true, Bool.cond_false, Fin.reduceAdd, mul_add, mul_sub,
    sum_add_distrib, sum_sub_distrib, mul_left_comm (H.potential _), ← mul_sum,
    fun s => reverse fun q => ‖star (C.wave H s q) Ψ‖ ^ 2, reverse (C.interference Ψ H)]
  ring

end Ansatz

end Jellium.Doubles

end

end Jellium.Upper.Doubles.Density

section Jellium.Upper.Doubles.Limit

/-!
# From quasiparticles in boxes to the infinite gas

We fill larger and larger boxes with Fermi seas, and let their electrons be excited to a bounded set
of momenta. If each box has a state of low `excess`, then we get an upper bound for jellium.

That is `not_isLowerBound_of_excess`, which doesn't care how the states are found.
-/

open MeasureTheory Filter Finset Real Jellium.Math Jellium.Fock Jellium.Boxes
open scoped Topology Shortcuts

noncomputable section

namespace Jellium.Doubles

/-- Quasiparticles exist, by the construction of Jordan and Wigner. -/
theorem nonempty_quasiparticles (G : Type) [Fintype G] [DecidableEq G] :
    ∃ n, Nonempty (Quasiparticles G (EuclideanSpace ℂ (Finset (Fin n)))) :=
  have order := Fintype.equivFin (Fin 4 × G)
  ⟨_, ⟨(annihilator <| order ·),
    ⟨fun _ _ => isCAR_annihilator.1 _ _,
      fun i j => by simpa using isCAR_annihilator.2 (order i) (order j)⟩,
    .single ∅ 1, by simp, fun u => order.forall_congr_right.trans (annihilator_eq_zero_iff u)⟩⟩

/-- The Hamiltonian for the momenta `p`, the occupations `sea` and the potential `v`. Electrons may
be excited to where `room` is 1. -/
def hamiltonian {G : Type*} [AddCommGroup G] (room : Space → ℝ) (p : G → Space) (sea : Bool → G → ℝ)
    (v : G → ℝ) : Hamiltonian G where
  modes s k := if s.1 % 2 = 0 then room (p k) * (1 - sea (s.1 < 2) k) else sea (s.1 < 2) (-k)
  kinetic k := ‖p k‖ ^ 2 / 2
  potential := v

variable (e : Fin 3 → Space) (room : Space → ℝ) (K : Bool → ℕ → Finset (Fin 3 → ℤ))
  (fermi : Bool → ℝ) (m : ℕ) {R : ℝ}

/-- The Hamiltonian of a box, in which the momenta `K` are occupied. -/
abbrev inBox : Hamiltonian (Momentum m) :=
  hamiltonian room (vector e) (occupied <| K ·) (boxPotential e m)

/-- The Hamiltonian of the infinite gas. -/
abbrev inSpace : Hamiltonian Space := hamiltonian room id (ballIndicator <| fermi ·) coulombHat

variable {e room K fermi m}

/-- `T` conserves the spins, and also the momentum, unless that wraps around. -/
theorem Ansatz.fitsBox {E : Type*} [NormedAddCommGroup E] [InnerProductSpace ℂ E] [CompleteSpace E]
    [FiniteDimensional ℂ E] {C : Ansatz (Momentum m) E} {H : Hamiltonian (Momentum m)} {Ψ : E}
    {count : Bool → ℕ} (S : C.Describes Ψ H)
    (number : ∀ σ, ∑ k, H.filled σ k = count σ) (small : ∀ s k, H.modes s k ≠ 0 → ‖vector e k‖ ≤ R)
    (sub : NeverWraps m e R) : FitsBox Ψ (C.electron H) H.used e count R := by
  refine ⟨C.isCAR_electron H,
    ⟨S.norm, fun σ => (C.hasTotal_electron S (by simp [Conserves, planeWave])).congr
        (by cases σ <;> simp [planeWave, number]),
      fun n => ⟨_, C.hasTotal_electron S ?_⟩⟩,
    (C.used_cases · · S), fun σ k => not_imp_comm.1 fun far => ?_, sub⟩
  --> n : Fin 3
  --> ⊢ C.Conserves fun x => match x with | (s, k) => ![↑((planeWave (true, k)).2 n), -↑((planeWave (true, -k)).2 n), ↑((planeWave (false, k)).2 n), -↑((planeWave (false, -k)).2 n)] s
  · intro i j k l zero ne
    --> i j k l : Momentum m;  zero : i + j + k + l = 0;  ne : C.w 0 i * C.w 1 j * C.w 2 k * C.w 3 l ≠ 0
    --> ⊢ (long)
    simp only [mul_ne_zero_iff] at ne
    --> ne : ((C.w 0 i ≠ 0 ∧ C.w 1 j ≠ 0) ∧ C.w 2 k ≠ 0) ∧ C.w 3 l ≠ 0  ⊢ (long)
    replace small {s k} (h : C.w s k ≠ 0) := small s k (by grind [S.modes s k])
    --> small : ∀ {s : Fin 4} {k : Momentum m}, C.w s k ≠ 0 → ‖vector e k‖ ≤ R  ⊢ (long)
    have eq := sub i (-j) (small ne.1.1.1) (by simpa using small ne.1.1.2)
    --> eq : unwrap (i - -j) = unwrap i - unwrap (-j)  ⊢ (long)
    rw [show i - -j = -k - l by linear_combination zero,
      sub _ _ (by simpa using small ne.1.2) (small ne.2)] at eq
    --> eq : unwrap (-k) - unwrap l = unwrap i - unwrap (-j)  ⊢ (long)
    replace eq := congr(($eq n : ℝ))
    --> eq : ↑((unwrap (-k) - unwrap l) n) = ↑((unwrap i - unwrap (-j)) n)  ⊢ (long)
    simp [planeWave] at eq ⊢; /-> eq : -↑(unwrap k n) - ↑(unwrap l n) = ↑(unwrap i n) + ↑(unwrap j n)  ⊢ ↑(unwrap i n) + ↑(unwrap j n) + ↑(unwrap k n) + ↑(unwrap l n) = 0 -/ linarith
  --> σ : Bool;  k : Momentum m;  far : ¬‖vector e k‖ ≤ R  ⊢ H.used σ k = 0
  · simp [Hamiltonian.used, Hamiltonian.filled, not_imp_comm.1 (small _ k) far,
      not_imp_comm.1 (small _ (-k)) (by simpa using far)]

variable (he : 0 < cellVolume e) (bounded : TendsCompact e (fun _ k => room (vector e k)) room)

include he in
/-- Any amplitudes will do, where Pauli's principle allows them. -/
theorem allows_inBox (binary : ∀ x, room x = 0 ∨ room x = 1) {f : Fin 4 → Momentum m → ℝ}
    (pos : ∀ s k, 0 ≤ f s k) :
    (inBox e room K m).Allows fun s k => (inBox e room K m).modes s k * f s k := by
  refine ⟨fun s k => ?_, boxPotential_nonneg he, by simp [hamiltonian, boxPotential]⟩
  --> s : Fin 4;  k : Momentum m
  --> ⊢ (inBox e room K m).modes s k = 0 ∧ … = 0 ∨ (inBox e room K m).modes s k = 1 ∧ 0 ≤ (inBox e room K m).modes s k * f s k
  obtain h | h := binary (vector e k) <;> simp only [hamiltonian, occupied, h] <;> split_ifs <;>
    simp [pos]

include he in
/-- The occupations at second order converge. -/
theorem tends_bare {w : ∀ m, Fin 4 → Momentum m → ℝ} {w₀ : Fin 4 → Space → ℝ}
    (hw : ∀ s, TendsCompact e (w · s) (w₀ s)) (s : Fin 4) :
    TendsCompact e (fun m => bare (perVolume (invVolume e m)) (w m) s) (bare overMomenta w₀ s) :=
  (hw s).sq.mul (((hw _).sq.convolve he (hw _).sq).convolve he (hw _).sq).reverse.1

include bounded

section

variable (hK : ∀ σ, FillsBall (fun m => torusMomentum e (m + 2)) (K σ) (fermi σ)) (s : Fin 4)
include hK

theorem tends_modes :
    TendsCompact e (inBox e room K · |>.modes s) ((inSpace room fermi).modes s) := by
  have sea := tends_occupied (hK (s.1 < 2))
  --> sea : TendsCompact e (fun x => occupied (K (decide (↑s < 2)))) (ballIndicator (fermi (decide (↑s < 2))))
  unfold inBox inSpace hamiltonian
  dsimp only
  --> ⊢ TendsCompact e (fun x k => if ↑s % 2 = 0 then room (vector e k) * (1 - occupied (K (decide (↑s < 2))) k) else occupied (K (decide (↑s < 2))) (-k)) fun k => if ↑s % 2 = 0 then room (id k) * (1 - ballIndicator (fermi (decide (↑s < 2))) k) else ballIndicator (fermi (decide (↑s < 2))) (-k)
  split
  --> h✝ : ↑s % 2 = 0  ⊢ TendsCompact e (fun x k => …) fun k => …
  exacts [bounded.map sea fun a b => a * (1 - b), sea.reverse]

/-- The modes stay in a ball. -/
theorem exists_ball :
    ∃ R, ∀ᶠ m in atTop, ∀ s k, (inBox e room K m).modes s k ≠ 0 → ‖vector e k‖ ≤ R := by
  choose R small using fun s => (tends_modes bounded hK s).2
  --> R : Fin 4 → ℝ
  --> small : ∀ (s : Fin 4), ∀ᶠ (m : ℕ) in atTop, ∀ (k : Momentum m), (inBox e room K m).modes s k ≠ 0 → ‖vector e k‖ ≤ R s
  exact (Finite.exists_le R).imp fun _ le =>
    (eventually_all.2 small).mono fun _ h s k ne => (h s k ne).trans (le s)

include he

theorem tends_field :
    Tends e (fun m => (inBox e room K m).field (perVolume (invVolume e m)) s)
      ((inSpace room fermi).field overMomenta s) :=
  .of_forall he ((tendsWeakly_boxPotential he).convolve he (tends_modes bounded hK s))

theorem tends_level :
    Tends e (fun m => (inBox e room K m).level (perVolume (invVolume e m)) s)
      ((inSpace room fermi).level overMomenta s) := by
  have field := tends_field he bounded hK
  --> field : ∀ (s : Fin 4), Tends e (fun m => Hamiltonian.field (perVolume (invVolume e m)) (inBox e room K m) s) (Hamiltonian.field overMomenta (inSpace room fermi) s)
  unfold Hamiltonian.level; split
  --> h✝ : ↑s % 2 = 0
  --> ⊢ Tends e (fun m k => (inBox e room K m).kinetic k - (Hamiltonian.field (perVolume (invVolume e m)) (inBox e room K m) (s + 1) (-k) + Hamiltonian.field (perVolume (invVolume e m)) (inBox e room K m) s k / 2)) fun k => (inSpace room fermi).kinetic k - (Hamiltonian.field overMomenta (inSpace room fermi) (s + 1) (-k) + Hamiltonian.field overMomenta (inSpace room fermi) s k / 2)
  exacts [tends_kinetic.map ((field _).reverse.map (field s) (· + · / 2)) (· - ·),
    (field s).map tends_kinetic (· / 2 - ·)]

end

/-- For suitable orbitals in the volume `1 / τ`, some state has an `excess` of at most `x`. -/
def Hamiltonian.HasExcess (H : Hamiltonian (Momentum m)) (τ x : ℝ) : Prop :=
  ∃ w pos, H.Allows w ∧ ∀ n (P : Quasiparticles _ (EuclideanSpace ℂ (Finset (Fin n)))),
    letI C := Ansatz.mk P w τ pos; ∃ Ψ, C.Reaches Ψ ∧ ‖Ψ‖ = 1 ∧ C.excess Ψ H ≤ x

include he in
/-- **States in boxes bound the energy**, when `M σ n` of the `n ^ 3` electrons have spin `σ`. -/
theorem not_isLowerBound_of_excess {M : Bool → ℕ → ℕ} {x b : ℝ} (pos : ∀ σ, 0 ≤ fermi σ)
    (hM : ∀ᶠ n in atTop, ∑ σ, M σ n = n ^ 3)
    (hρ : ∀ σ,
      Tendsto (fun n => M σ n / (n ^ 3 * cellVolume e)) atTop (𝓝 (fermi σ ^ 3 / (6 * π ^ 2))))
    (hb : cellVolume e * (∑ σ, (fermi σ ^ 5 / (20 * π ^ 2) - fermi σ ^ 4 / (8 * π ^ 3)) + x) < b)
    (states : ∀ K : Bool → _, (∀ σ, FillsBall (fun m => torusMomentum e (m + 2)) (K σ) (fermi σ)) →
      ∃ y : ℕ → ℝ, Tendsto y atTop (𝓝 x) ∧
        ∀ᶠ m in atTop, (inBox e room K m).HasExcess (invVolume e m) (y m)) :
    ¬IsLowerBound e (M true) b := by
  have grows := tendsto_add_atTop_nat 2
  --> grows : Tendsto (fun a => a + 2) atTop atTop
  choose K sea card using fun σ m => exists_isFermiSea (n := m + 2) he (by omega) (M σ (m + 2))
  --> K : Bool → ℕ → Finset (Fin 3 → ℤ)
  --> sea : ∀ (σ : Bool) (m : ℕ), IsFermiSea (⇑(torusMomentum e (m + 2))) (K σ m)
  --> card : ∀ (σ : Bool) (m : ℕ), #(K σ m) = M σ (m + 2)
  have hK (σ) := fillsBall_of_isFermiSea he grows (pos σ) (.of_forall (sea σ))
    (((hρ σ).comp grows).congr (by simp [card]))
  --> hK : ∀ (σ : Bool), FillsBall (fun m => ⇑(torusMomentum e (m + 2))) (K σ) (fermi σ)
  choose u lim le using fun σ => exists_tendsto_sea he (pos σ) (hK σ)
  --> u : Bool → ℕ → ℝ
  --> lim : ∀ (σ : Bool), Tendsto (u σ) atTop (𝓝 (fermi σ ^ 5 / (20 * π ^ 2) - fermi σ ^ 4 / (8 * π ^ 3)))
  --> le : ∀ (σ : Bool), ∀ᶠ (m : ℕ) in atTop, invVolume e m * ∑ k, ‖vector e k‖ ^ 2 / 2 * occupied (K σ) k - element (invVolume e m) (occupied (K σ)) (occupied (K σ)) (boxPotential e m) / 2 ≤ u σ m
  obtain ⟨⟨R, small⟩, y, limit, states⟩ := And.intro (exists_ball bounded hK) (states K hK)
  --> R : ℝ
  --> small : ∀ᶠ (m : ℕ) in atTop, ∀ (s : Fin 4) (k : Momentum m), (inBox e room K m).modes s k ≠ 0 → ‖vector e k‖ ≤ R
  --> y : ℕ → ℝ;  limit : Tendsto y atTop (𝓝 x)
  --> states : ∀ᶠ (m : ℕ) in atTop, (inBox e room K m).HasExcess (invVolume e m) (y m)
  refine not_isLowerBound_of_damped he (t := R ^ 2 / 2)
    (((tendsto_finsetSum _ fun σ _ => lim σ).add limit).const_mul _) hb (Eventually.frequently ?_)
  -- In a large box, such a state is one of the right number of electrons.
  --> ⊢ ∀ᶠ (x : ℕ) in atTop, ∃ k h, HasPeriodicState e (x + 2) (M true (x + 2)) k h ∧ k ≤ R ^ 2 / 2 ∧ k + (∫ (r : Space), h r / ‖r‖ * damping e x r) / 2 ≤ cellVolume e * (∑ c, u c x + y x)
  filter_upwards [states, small, eventually_all.2 le, grows.eventually hM,
      eventually_unwrap_sub he R R, eventually_all.2 fun σ => sum_occupied_smul he (hK σ) ℝ]
    with m ⟨w, _, allows, states⟩ small le total sub sum
  --> m : ℕ;  w : Fin 4 → Momentum m → ℝ;  w✝ : 0 < invVolume e m;  allows : (inBox e room K m).Allows w
  --> states : ∀ (n : ℕ) (P : Quasiparticles (Momentum m) (EuclideanSpace ℂ (Finset (Fin n)))), ∃ Ψ, { toQuasiparticles := P, w := w, τ := invVolume e m, τ_pos := w✝ }.Reaches Ψ ∧ ‖Ψ‖ = 1 ∧ { toQuasiparticles := P, w := w, τ := invVolume e m, τ_pos := w✝ }.excess Ψ (inBox e room K m) ≤ y m
  --> small : ∀ (s : Fin 4) (k : Momentum m), (inBox e room K m).modes s k ≠ 0 → ‖vector e k‖ ≤ R
  --> le : ∀ (i : Bool), invVolume e m * ∑ k, ‖vector e k‖ ^ 2 / 2 * occupied (K i) k - element (invVolume e m) (occupied (K i)) (occupied (K i)) (boxPotential e m) / 2 ≤ u i m
  --> total : ∑ σ, M σ (m + 2) = (m + 2) ^ 3
  --> sub : ∀ (k l : Momentum m), ‖vector e k‖ ≤ R → ‖vector e l‖ ≤ R → unwrap (k - l) = unwrap k - unwrap l ∧ ‖vector e (k - l)‖ ≤ R + R
  --> sum : ∀ (i : Bool) (f : (Fin 3 → ℤ) → ℝ), ∑ k, occupied (K i) k • f (unwrap k) = ∑ j ∈ K i m, f j
  --> ⊢ ∃ k h, HasPeriodicState e (m + 2) (M true (m + 2)) k h ∧ k ≤ R ^ 2 / 2 ∧ k + (∫ (r : Space), h r / ‖r‖ * damping e m r) / 2 ≤ cellVolume e * (∑ c, u c m + y m)
  obtain ⟨n, ⟨P⟩⟩ := nonempty_quasiparticles (Momentum m)
  --> n : ℕ;  P : Quasiparticles (Momentum m) (EuclideanSpace ℂ (Finset (Fin n)))
  obtain ⟨Ψ, reaches, one, low⟩ := states n P
  --> Ψ : EuclideanSpace ℂ (Finset (Fin n))
  --> reaches : { toQuasiparticles := P, w := w, τ := invVolume e m, τ_pos := w✝ }.Reaches Ψ;  one : ‖Ψ‖ = 1
  --> low : { toQuasiparticles := P, w := w, τ := invVolume e m, τ_pos := w✝ }.excess Ψ (inBox e room K m) ≤ y m
  have filled (σ) : (inBox e room K m).filled σ = occupied (K σ) := by
    ext; /-> x✝ : Momentum m  ⊢ (inBox e room K m).filled σ x✝ = occupied (K σ) x✝ -/ cases σ <;> simp [Hamiltonian.filled, hamiltonian, excited]
  have S := Ansatz.Describes.mk (H := inBox e room K m) (by exact allows)
    (fun σ k => by rw [filled]; /-> σ : Bool;  k : Momentum m  ⊢ (inBox e room K m).modes (excited σ) k * occupied (K σ) k = 0 -/ cases σ <;> simp +contextual [hamiltonian, excited, occupied])
    reaches one
  --> S : { toQuasiparticles := P, w := w, τ := invVolume e m, τ_pos := w✝ }.Describes Ψ (inBox e room K m)
  refine (Ansatz.fitsBox S (fun σ => by simpa [filled, card] using sum σ 1) small
    fun k l a b => (sub k l a b).1).exists_state he total
    ((Ansatz.boxEnergy_eq S (by simp [hamiltonian])).trans_le ?_)
  simp only [filled]
  --> ⊢ ∑ x, (invVolume e m * ∑ x_1, (inBox e room K m).kinetic x_1 * occupied (K x) x_1 - element (invVolume e m) (occupied (K x)) (occupied (K x)) (inBox e room K m).potential / 2) + { toQuasiparticles := P, w := w, τ := invVolume e m, τ_pos := w✝ }.excess Ψ (inBox e room K m) ≤ ∑ c, u c m + y m
  exact add_le_add (sum_le_sum fun σ _ => le σ) low

end Jellium.Doubles

end

end Jellium.Upper.Doubles.Limit

/-!
----------------------------------------------------------------------------------------------------
# Chapter 6. Poincaré's inequality for coupled cluster

The state `exp T` times the sea is the vacuum of anticommuting operators, whose curvature is close
to 1. So its excitations have nearly their free norms, in any volume (`IsWeak.variance_le`).

* `Doubles.Formula`: The bound on the correlation energy
* `Doubles.Ladders`: The Coulomb energy of four quasiparticles
* `Doubles.State`: The coupled-cluster state
* `Doubles.Poincare`: The curvature of the state
* `Doubles.Excitations`: Excitations of the state have nearly their free norms
-/

section Jellium.Upper.Doubles.Formula

/-!
# The bound on the correlation energy

We write it for any group of momenta `G`, and any way `I` of summing over them. So one formula
serves both for a finite box and for the infinite gas. It needs nothing but convolutions.

It follows perturbation theory to second order in the cluster operator, with factors from `Norms`
that tend to 1 for a weak state. The `gain` is of first order. Against it stand upper bounds on the
one-body energies (`singles`), on the density waves that are present (`screening`), and on the
electrostatic energy of the quasiparticles (`charges`). `Ansatz.energy_le` proves the bound.
-/

open Jellium.Boxes

noncomputable section

namespace Jellium.Doubles

variable {G : Type*} [AddCommGroup G] (I : (G → ℝ) → ℝ)

/-- The norms of the four orbitals that decide how weak the state is. -/
structure Norms where
  /-- The greatest square of an amplitude. -/
  peak : Fin 4 → ℝ
  /-- The sum of the squared amplitudes, per volume. -/
  mass : Fin 4 → ℝ
  /-- The greatest weight of the pairs of two species with a given total momentum. -/
  bubble : Fin 4 → Fin 4 → ℝ

namespace Norms

variable (N : Norms) (s : Fin 4)

/-- The curvature of species `s` is at least this. -/
def leastCurvature : ℝ :=
  1 - N.peak s * (N.mass (s + 1) * N.bubble (s + 2) (s + 3) +
    N.mass (s + 2) * N.bubble (s + 1) (s + 3) + N.mass (s + 3) * N.bubble (s + 1) (s + 2))

/-- A bound on the occupations of species `s` at second order. -/
def filling : ℝ := N.peak s * (N.mass (s + 1) * N.bubble (s + 2) (s + 3))

/-- The curvature of species `s` is at most this. -/
def mostCurvature : ℝ :=
  1 + N.filling s + N.peak s * (N.peak (s + 1) * N.mass (s + 2) * N.mass (s + 3) +
    N.mass (s + 1) * N.peak (s + 2) * N.mass (s + 3) +
    N.mass (s + 1) * N.mass (s + 2) * N.peak (s + 3))

/-- Creating the other three species gives at most this multiple of the squared norm that it gives
in the sea. -/
def upper : ℝ :=
  1 / (N.leastCurvature (s + 1) * max (N.leastCurvature (s + 2)) (N.leastCurvature (s + 3)))

/-- Creating the other three species gives at least this multiple of the squared norm that it gives
in the sea. -/
def lower : ℝ :=
  (1 - N.upper (s + 2) * N.filling (s + 2) - N.upper (s + 3) * N.filling (s + 3)) /
    N.mostCurvature (s + 1)

/-- The orbitals `w` have these norms, and the curvature is positive. -/
structure Hold (w : Fin 4 → G → ℝ) : Prop where
  peak s k : w s k ^ 2 ≤ N.peak s
  mass s : I (w s · ^ 2) < N.mass s
  bubble s r q : convolve I (w s · ^ 2) (w r · ^ 2) q < N.bubble s r
  least s : 0 < N.leastCurvature s

end Norms

/-- The weight of the pairs of two species, by their total momentum. -/
def pairWeight (w : Fin 4 → G → ℝ) (s r : Fin 4) : G → ℝ := convolve I (w s · ^ 2) (w r · ^ 2)

/-- A bound on the number of density waves that consist of the species `s` and `s + 1`. Its first
term is twice the ring diagram, and the others contain an occupation. -/
def Norms.waves (N : Norms) (w : Fin 4 → G → ℝ) (s : Fin 4) (q : G) : ℝ :=
  (2 * (convolve I (w s) (w (s + 1)) q ^ 2 * pairWeight I w (s + 2) (s + 3) (-q)) +
      4 * N.peak (s + 2) * N.mass (s + 3) *
        (N.mass s * N.upper s * convolve I (bare I w s) (w (s + 1) · ^ 2) q +
          N.mass (s + 1) * N.upper (s + 1) * convolve I (bare I w (s + 1)) (w s · ^ 2) q)) /
    N.leastCurvature (s + 2)

/-- The norms, and the free constants of the estimates. -/
structure Constants extends Norms where
  /-- The weight in an inequality of Cauchy and Schwarz. -/
  balance : ℝ
  /-- Where we cut off the potential: for the repulsion of a species, or else for the gain. -/
  ceiling : Option (Fin 4) → ℝ
  /-- A bound on the exchange integral of all the modes of a species. -/
  exchange : Fin 4 → ℝ

variable (G) in
/-- The Hamiltonian, with the bounded parts of its potential. -/
structure Gas extends Hamiltonian G where
  /-- The potential, cut off at each ceiling. -/
  capped : Option (Fin 4) → G → ℝ

instance : Coe (Gas G) (Hamiltonian G) := ⟨(·.1)⟩

namespace Gas

variable (H : Gas G) (K : Constants) (w : Fin 4 → G → ℝ) (s : Fin 4)

/-- The one-body energies of the quasiparticles. We use the upper bound on the occupations where a
level is positive, and the lower bound elsewhere. -/
def singles : ℝ :=
  ∑ s, (K.upper s * I (fun k => bare I w s k * max (H.level I s k) 0) -
    K.lower s * I fun k => bare I w s k * max (-H.level I s k) 0)

/-- The energy of creating two pairs, which is all that we gain. The second term bounds the error of
replacing an inner product by its value in the sea. -/
def gain : ℝ :=
  (K.upper 3 + K.lower 3) *
      I (fun q => H.capped none q * (convolve I (w 0) (w 1) q * convolve I (w 2) (w 3) (-q))) -
    (K.upper 3 - K.lower 3) / 2 * (I (bare I w 3) / K.balance +
      K.balance * I fun q => H.capped none q ^ 2 *
        (convolve I (H.modes 0) (H.modes 1) q * convolve I (H.modes 2) (H.modes 3) (-q)))

/-- The energy of the density waves, and a crude bound for the very longest ones. -/
def screening : ℝ :=
  I (fun q => H.potential q * (K.waves I w 0 q + K.waves I w 2 (-q))) +
    I fun q => (H.potential q - H.capped none q) *
      (K.waves I w 0 q + K.waves I w 2 (-q) + convolve I (H.modes 0) (H.modes 1) q)

/-- An upper bound on the repulsion of two electrons, or of two holes. -/
def repulsion : ℝ :=
  I (fun k => bare I w s k * convolve I (fun q => H.potential q - H.capped s q) (H.modes s) k) +
    K.ceiling s * I fun q =>
      pairWeight I w (s + 1) (s + 3) (-q) * convolve I (w s) (w (s + 2)) q ^ 2

/-- A lower bound on the attraction between the hole `s` and the electron `r`. -/
def attraction (r : Fin 4) : ℝ :=
  I (fun q => pairWeight I w (s + 2) (r + 2) (-q) *
    convolve I (fun k => w s k * H.field I s k) (w r) q ^ 2) / K.exchange s

/-- The electrostatic energy of the four charges that `T` creates. -/
def charges : ℝ :=
  (∑ s, (I (fun k => bare I w s k * H.field I s k) + H.repulsion I K w s)) / 2 -
    (H.attraction I K w 1 0 + H.attraction I K w 1 2 + H.attraction I K w 3 0 +
      H.attraction I K w 3 2)

/-- **The bound on the correlation energy per volume.** -/
def correlation : ℝ :=
  H.singles I K w + H.screening I K w + K.upper 0 / K.leastCurvature 0 * H.charges I K w -
    H.gain I K w

end Gas

end Jellium.Doubles

end

end Jellium.Upper.Doubles.Formula

section Jellium.Upper.Doubles.Ladders

/-!
# The Coulomb energy of four quasiparticles

The interaction of two of them is a ladder diagram, which is no convolution. But Schur's test bounds
a repulsion from above, and a trial function bounds an attraction from below. There are no operators
in this file.

The result is `sum_ladder_le`.
-/

open Finset Jellium.Boxes

noncomputable section

namespace Jellium.Doubles

variable {G : Type*} [AddCommGroup G] [Fintype G] (τ : ℝ) (f : G → ℝ)

local infixl:70 " ∗ᵥ " => convolve (perVolume τ)

/-- The potential and the orbitals are as the estimates need them. -/
structure Gas.Suits (H : Gas G) (τ : ℝ) (K : Constants) (w : Fin 4 → G → ℝ) : Prop
    extends H.Allows w where
  /-- The potential is nonnegative in space, as far as the modes of a species can tell. -/
  repulsive s (f : G → ℝ) : (∀ k, H.modes s k * f k = f k) → 0 ≤ element τ f f H.potential
  /-- Each capped potential is even, and lies below the potential and below its ceiling. -/
  capped j q : H.capped j q ≤ H.potential q ∧ H.capped j q ≤ K.ceiling j ∧
    H.capped j (-q) = H.capped j q
  exchange s : element τ (H.modes s) (H.modes s) H.potential < K.exchange s
  balance : 0 < K.balance

namespace Gas

open Hamiltonian

variable (H : Gas G) {K : Constants} (w : Fin 4 → G → ℝ) (s r : Fin 4)

namespace Suits

variable {τ H w} (S : H.Suits τ K w)
include S

/-- Two species keep their total momentum, which the other two balance. -/
theorem ladder_eq (t u : Fin 4) (h : [s, r, t, u].Nodup) :
    H.ladder τ w s r =
      perVolume τ fun q => pairWeight (perVolume τ) w t u (-q) *
        element τ (fun k => w s k * w r (q - k)) (fun k => w s k * w r (q - k)) H.potential := by
  have ne : s ≠ r ∧ r ≠ s ∧ t ≠ s ∧ t ≠ r ∧ u ≠ s ∧ u ≠ r := by simp at h; /-> h : (¬s = r ∧ ¬s = t ∧ ¬s = u) ∧ (¬r = t ∧ ¬r = u) ∧ ¬t = u -/ grind
  simp only [ladder, fourfold_eq τ _ s r t u h, pushed, ne, ite_false, ite_true, ← sq, pairWeight,
    mul_right_comm (H.modes _ _), mul_comm (w r _) (_ * _), S.modes_mul]
  --> ⊢ (perVolume τ fun q => H.potential q * convolve (perVolume τ) (convolve (perVolume τ) (fun k => w s k * w s (k - q)) fun k => w r k * w r (k - q)) (convolve (perVolume τ) (fun k => w t k ^ 2) fun k => w u k ^ 2) q) = perVolume τ fun q => convolve (perVolume τ) (fun k => w t k ^ 2) (fun k => w u k ^ 2) (-q) * …
  generalize (w t · ^ 2) ∗ᵥ _ = rest
  --> rest : G → ℝ
  --> ⊢ (perVolume τ fun q => H.potential q * convolve (perVolume τ) … rest q) = perVolume τ fun q => rest (-q) * …
  simp only [element, convolve, perVolume, mul_sum, sum_mul]
  --> ⊢ ∑ x, ∑ x_1, ∑ i, τ * (H.potential x * (τ * (τ * (w s i * w s (i - x) * (w r (x_1 - i) * w r (x_1 - i - x))) * rest (x - x_1)))) = ∑ x, ∑ x_1, ∑ i, τ * (rest (-x) * (τ * (w s x_1 * w r (x - x_1) * (τ * (H.potential i * (w s (x_1 - i) * w r (x - (x_1 - i))))))))
  rw [sum_comm, sum_sum_shift]
  --> ⊢ ∑ q, ∑ k, ∑ i, τ * (H.potential k * (τ * (τ * (w s i * w s (i - k) * (w r (q + k - i) * w r (q + k - i - k))) * rest (k - (q + k))))) = …
  refine sum_congr rfl fun p _ =>
    sum_comm.trans (sum_congr rfl fun k _ => sum_congr rfl fun q _ => ?_)
  --> p : G;  x✝² : p ∈ univ;  k : G;  x✝¹ : k ∈ univ;  q : G;  x✝ : q ∈ univ
  --> ⊢ τ * (H.potential q * (τ * (τ * (w s k * w s (k - q) * (w r (p + q - k) * w r (p + q - k - q))) * rest (q - (p + q))))) = τ * (rest (-p) * (τ * (w s k * w r (p - k) * (τ * (H.potential q * (w s (k - q) * w r (p - (k - q))))))))
  rw [sub_sub_eq_add_sub, sub_right_comm, add_sub_cancel_right, sub_add_cancel_right]
  --> ⊢ τ * (H.potential q * (τ * (τ * (w s k * w s (k - q) * (w r (p + q - k) * w r (p - k))) * rest (-p)))) = τ * (rest (-p) * (τ * (w s k * w r (p - k) * (τ * (H.potential q * (w s (k - q) * w r (p + q - k)))))))
  ring

/-- **Schur's test**, for the part of the potential above its ceiling. For the rest we use the
ceiling itself, which has rank one. -/
theorem element_le (hf : ∀ k, H.modes s k = 0 ∧ f k = 0 ∨ H.modes s k = 1 ∧ 0 ≤ f k) :
    element τ f f H.potential ≤
      element τ (f · ^ 2) (H.modes s) (fun q => H.potential q - H.capped s q) +
        K.ceiling s * perVolume τ f ^ 2 := by
  rw [← add_self_div_two (element τ (f · ^ 2) ..)]
  --> ⊢ element τ f f H.potential ≤ (… + element τ (fun x => f x ^ 2) (H.modes s) fun q => H.potential q - H.capped (some s) q) / 2 + …
  nth_rw 2 [element_comm τ (f · ^ 2) _ (by simp [S.even, S.capped])]
  --> ⊢ element τ f f H.potential ≤ (… + element τ (H.modes s) (fun x => f x ^ 2) …) / 2 + …
  rw [perVolume, mul_pow, sq (∑ _, _), sum_mul_sum]
  --> ⊢ element τ f f H.potential ≤ … + K.ceiling (some s) * (τ ^ 2 * ∑ i, ∑ j, f i * f j)
  simp only [element_eq, mul_sum, sum_div, ← sum_add_distrib]
  --> ⊢ ∑ x, ∑ i, τ ^ 2 * (H.potential (x - i) * (f x * f i)) ≤ ∑ x, ∑ x_1, ((τ ^ 2 * ((H.potential (x - x_1) - H.capped (some s) (x - x_1)) * (f x ^ 2 * H.modes s x_1)) + τ ^ 2 * ((H.potential (x - x_1) - H.capped (some s) (x - x_1)) * (H.modes s x * f x_1 ^ 2))) / 2 + K.ceiling (some s) * (τ ^ 2 * (f x * f x_1)))
  gcongr 2 with k _ l
  --> k : G;  a✝¹ : k ∈ univ;  l : G;  a✝ : l ∈ univ
  --> ⊢ τ ^ 2 * (H.potential (k - l) * (f k * f l)) ≤ (τ ^ 2 * ((H.potential (k - l) - H.capped (some s) (k - l)) * (f k ^ 2 * H.modes s l)) + τ ^ 2 * ((H.potential (k - l) - H.capped (some s) (k - l)) * (H.modes s k * f l ^ 2))) / 2 + K.ceiling (some s) * (τ ^ 2 * (f k * f l))
  obtain a | a := hf k; /-> a : H.modes s k = 0 ∧ f k = 0 -/ · simp [a]
  --> a : H.modes s k = 1 ∧ 0 ≤ f k
  obtain b | b := hf l; /-> b : H.modes s l = 0 ∧ f l = 0 -/ · simp [b]
  --> b : H.modes s l = 1 ∧ 0 ≤ f l
  obtain ⟨low, top, -⟩ := S.capped s (k - l)
  --> low : H.capped (some s) (k - l) ≤ H.potential (k - l)
  --> top : H.capped (some s) (k - l) ≤ K.ceiling (some s)
  rw [a.1, b.1]
  --> ⊢ … ≤ (τ ^ 2 * (… * (f k ^ 2 * 1)) + τ ^ 2 * (… * (1 * f l ^ 2))) / 2 + …
  linear_combination τ ^ 2 *
    ((f k - f l) ^ 2 / 2 * low + mul_le_mul_of_nonneg_left top (mul_nonneg a.2 b.2))

variable (hτ : 0 < τ)
include hτ

/-- An upper bound on the energy of two like charges. -/
theorem ladder_le : H.ladder τ w s (s + 2) ≤ H.repulsion (perVolume τ) K w s := by
  rw [S.ladder_eq s (s + 2) (s + 1) (s + 3) (by simp)]
  --> ⊢ (perVolume τ fun q => pairWeight (perVolume τ) w (s + 1) (s + 3) (-q) * element τ (fun k => w s k * w (s + 2) (q - k)) (fun k => w s k * w (s + 2) (q - k)) H.potential) ≤ repulsion (perVolume τ) H K w s
  refine (mul_le_mul_of_nonneg_left
    (sum_le_sum fun q _ => mul_le_mul_of_nonneg_left
      (S.element_le _ s fun k => ?_) (mul_nonneg hτ.le (by positivity))) hτ.le).trans_eq ?_
  --> q : G;  x✝ : q ∈ univ;  k : G
  --> ⊢ H.modes s k = 0 ∧ w s k * w (s + 2) (q - k) = 0 ∨ H.modes s k = 1 ∧ 0 ≤ w s k * w (s + 2) (q - k)
  · obtain a | a := S.modes s k <;> obtain b | b := S.modes (s + 2) (q - k) <;>
      simp [a, b, mul_nonneg]
  --> ⊢ τ * ∑ i, (τ * ∑ k, (fun k => (fun x => w (s + 1) x ^ 2) k * (fun x => w (s + 3) x ^ 2) (-i - k)) k) * ((element τ (fun x => (w s x * w (s + 2) (i - x)) ^ 2) (H.modes s) fun q => H.potential q - H.capped (some s) q) + K.ceiling (some s) * (perVolume τ fun k => w s k * w (s + 2) (i - k)) ^ 2) = repulsion (perVolume τ) H K w s
  simp only [mul_add, sum_add_distrib, mul_left_comm _ (K.ceiling _), ← mul_sum]
  --> ⊢ (τ * ∑ x, (τ * ∑ x_1, w (s + 1) x_1 ^ 2 * w (s + 3) (-x - x_1) ^ 2) * element τ (fun x_1 => (w s x_1 * w (s + 2) (x - x_1)) ^ 2) (H.modes s) …) + K.ceiling (some s) * (τ * ∑ i, (τ * ∑ x, w (s + 1) x ^ 2 * w (s + 3) (-i - x) ^ 2) * …) = repulsion (perVolume τ) H K w s
  refine congrArg (· + _) ?_
  --> ⊢ … = perVolume τ fun k => bare (perVolume τ) w s k * convolve (perVolume τ) (fun q => H.potential q - H.capped (some s) q) (H.modes s) k
  simp only [bare, element, convolve_assoc, convolve_comm τ (w (s + 3) · ^ 2)]
  --> ⊢ (τ * ∑ x, … * perVolume τ fun k => (w s k * w (s + 2) (x - k)) ^ 2 * …) = perVolume τ fun k => w s k ^ 2 * convolve (perVolume τ) (fun x => w (s + 2) x ^ 2) (convolve (perVolume τ) (fun x => w (s + 1) x ^ 2) fun x => w (s + 3) x ^ 2) (-k) * convolve (perVolume τ) (fun q => H.potential q - H.capped (some s) q) (H.modes s) k
  generalize _ ∗ᵥ H.modes s = field
  --> field : G → ℝ
  --> ⊢ (τ * ∑ x, … * perVolume τ fun k => (w s k * w (s + 2) (x - k)) ^ 2 * field k) = perVolume τ fun k => … * field k
  simp only [convolve, perVolume, mul_sum, sum_mul]
  --> ⊢ ∑ x, ∑ x_1, ∑ i, τ * (τ * (w (s + 1) i ^ 2 * w (s + 3) (-x - i) ^ 2) * (τ * ((w s x_1 * w (s + 2) (x - x_1)) ^ 2 * field x_1))) = ∑ x, ∑ x_1, ∑ i, τ * (w s x ^ 2 * (τ * (w (s + 2) x_1 ^ 2 * (τ * (w (s + 1) i ^ 2 * w (s + 3) (-x - x_1 - i) ^ 2)))) * field x)
  rw [sum_sum_shift, sum_comm]
  --> ⊢ ∑ y, ∑ x, ∑ i, τ * (τ * (w (s + 1) i ^ 2 * w (s + 3) (-(x + y) - i) ^ 2) * (τ * ((w s y * w (s + 2) (x + y - y)) ^ 2 * field y))) = …
  congr! 3
  --> x✝² : G;  a✝² : x✝² ∈ univ;  x✝¹ : G;  a✝¹ : x✝¹ ∈ univ;  x✝ : G;  a✝ : x✝ ∈ univ
  --> ⊢ τ * (τ * (w (s + 1) x✝ ^ 2 * w (s + 3) (-(x✝¹ + x✝²) - x✝) ^ 2) * (τ * ((w s x✝² * w (s + 2) (x✝¹ + x✝² - x✝²)) ^ 2 * field x✝²))) = τ * (w s x✝² ^ 2 * (τ * (w (s + 2) x✝¹ ^ 2 * (τ * (w (s + 1) x✝ ^ 2 * w (s + 3) (-x✝² - x✝¹ - x✝) ^ 2)))) * field x✝²)
  rw [add_sub_cancel_right, neg_add_rev, ← sub_eq_add_neg]
  --> ⊢ τ * (τ * … * (τ * ((w s x✝² * w (s + 2) x✝¹) ^ 2 * field x✝²))) = τ * (w s x✝² ^ 2 * (τ * (w (s + 2) x✝¹ ^ 2 * (τ * (w (s + 1) x✝ ^ 2 * w (s + 3) (-x✝² - x✝¹ - x✝) ^ 2)))) * field x✝²)
  ring

/-- A lower bound on the attraction of two opposite charges. The trial function is the indicator of
the modes of `s`. -/
theorem le_ladder (h : [s, r, s + 2, r + 2].Nodup) :
    H.attraction (perVolume τ) K w s r ≤ H.ladder τ w s r := by
  rw [S.ladder_eq _ _ _ _ h, attraction, perVolume, perVolume, mul_div_assoc, sum_div]
  --> ⊢ τ * ∑ i, pairWeight (perVolume τ) w (s + 2) (r + 2) (-i) * convolve (perVolume τ) (fun k => w s k * field (perVolume τ) H.toHamiltonian s k) (w r) i ^ 2 / K.exchange s ≤ τ * ∑ k, pairWeight (perVolume τ) w (s + 2) (r + 2) (-k) * element τ (fun k_1 => w s k_1 * w r (k - k_1)) (fun k_1 => w s k_1 * w r (k - k_1)) H.potential
  gcongr with q
  --> q : G;  a✝ : q ∈ univ
  --> ⊢ pairWeight (perVolume τ) w (s + 2) (r + 2) (-q) * convolve (perVolume τ) … (w r) q ^ 2 / K.exchange s ≤ pairWeight (perVolume τ) w (s + 2) (r + 2) (-q) * element τ (fun k => w s k * w r (q - k)) (fun k => w s k * w r (q - k)) H.potential
  refine (mul_div_assoc ..).trans_le (mul_le_mul_of_nonneg_left
    (le_of_eq_of_le ?_ (le_element S.even (S.exchange s) (S.repulsive s) (S.modes_mul s · |>.2)
      (by simp [← mul_assoc, S.modes_mul])))
    (mul_nonneg hτ.le (by positivity)))
  --> ⊢ … / K.exchange s = element τ (fun k => w s k * w r (q - k)) (H.modes s) H.potential ^ 2 / K.exchange s
  simp only [element, mul_right_comm _ (w r _)]
  --> ⊢ … = (perVolume τ fun k => w s k * convolve (perVolume τ) H.potential (H.modes s) k * w r (q - k)) ^ 2 / K.exchange s
  rfl

/-- **The energy of the four charges.** -/
theorem sum_ladder_le :
    ∑ s, ∑ r, speciesSign s * speciesSign r * H.ladder τ w s r ≤
      2 * H.charges (perVolume τ) K w := by
  have like := sum_le_sum (s := univ) fun s _ => S.ladder_le s hτ
  --> like : ∑ i, ladder τ H.toHamiltonian w i (i + 2) ≤ ∑ i, repulsion (perVolume τ) H K w i
  have unlike (s r h) :=
    add_le_add (S.le_ladder s r hτ h) ((S.le_ladder s r hτ h).trans_eq (ladder_comm ..))
  --> unlike : ∀ (s r : Fin 4), [s, r, s + 2, r + 2].Nodup → attraction (perVolume τ) H K w s r + attraction (perVolume τ) H K w s r ≤ ladder τ H.toHamiltonian w s r + ladder τ H.toHamiltonian w r s
  simp [charges, ← S.ladder_self, Fin.sum_univ_four, speciesSign] at like ⊢
  --> like : ladder τ H.toHamiltonian w 0 2 + ladder τ H.toHamiltonian w 1 3 + ladder τ H.toHamiltonian w 2 0 + ladder τ H.toHamiltonian w 3 1 ≤ repulsion (perVolume τ) H K w 0 + repulsion (perVolume τ) H K w 1 + repulsion (perVolume τ) H K w 2 + repulsion (perVolume τ) H K w 3
  --> ⊢ (long)
  linarith [unlike 1 0 (by simp), unlike 1 2 (by simp), unlike 3 0 (by simp), unlike 3 2 (by simp)]

end Suits

end Gas

end Jellium.Doubles

end

end Jellium.Upper.Doubles.Ladders

section Jellium.Upper.Doubles.State

/-!
# The coupled-cluster state

`T` excites two electrons of opposite spins at the same point, and the state is `exp T` times the
sea. It is the vacuum of the operators `A = exp T * a * exp (-T) = a - X`, where `X` creates three
quasiparticles. These differentiate any polynomial in the creators that acts on the state.

Poincaré's inequality will use the derivatives by a single species. They vanish on all polynomials
in the other three, but the surplus rules those out (`HasSurplus.eq_smul`).
-/

open Finset Jellium.Fock NormedSpace Jellium.Boxes
open scoped ComplexInnerProductSpace

noncomputable section

namespace Jellium.Doubles

variable {G E : Type*} [AddCommGroup G] [Fintype G] [DecidableEq G] [NormedAddCommGroup E]
  [InnerProductSpace ℂ E] [CompleteSpace E]

/-- The commutator with an exponential, if the double commutator vanishes. -/
theorem apply_exp_of_commutator {T a X : E →L[ℂ] E} (h : ∀ u, a (T u) = T (a u) + X u)
    (hX : ∀ u, X (T u) = T (X u)) (u : E) : a (exp T u) - X (exp T u) = exp T (a u) := by
  have series (u) := (exp_series_hasSum_exp' (𝕂 := ℂ) T).mapL (.apply ℂ E u)
  --> series : ∀ (u : E), HasSum (fun b => ((ContinuousLinearMap.apply ℂ E) u) ((↑b.factorial)⁻¹ • T ^ b)) (((ContinuousLinearMap.apply ℂ E) u) (exp T))
  have power (n : ℕ) : a ((T ^ (n + 1)) u) = (T ^ (n + 1)) (a u) + (n + 1 : ℂ) • X ((T ^ n) u) := by
    induction n with
    --> ⊢ a ((T ^ (0 + 1)) u) = (T ^ (0 + 1)) (a u) + (↑0 + 1) • X ((T ^ 0) u)
    | zero => simp [h]
    | succ n ih =>
      --> ih : a ((T ^ (n + 1)) u) = (T ^ (n + 1)) (a u) + (↑n + 1) • X ((T ^ n) u)
      --> ⊢ a ((T ^ (n + 1 + 1)) u) = (T ^ (n + 1 + 1)) (a u) + (↑(n + 1) + 1) • X ((T ^ (n + 1)) u)
      rw [pow_succ', mul_apply_eq_comp, h, ih]
      --> ⊢ T ((T ^ (n + 1)) (a u) + (↑n + 1) • X ((T ^ n) u)) + X ((T ^ (n + 1)) u) = (T * T ^ (n + 1)) (a u) + …
      simp only [pow_succ', mul_apply_eq_comp, hX, map_add, map_smul]
      --> ⊢ T (T ((T ^ n) (a u))) + (↑n + 1) • T (X ((T ^ n) u)) + T (X ((T ^ n) u)) = T (T ((T ^ n) (a u))) + (↑(n + 1) + 1) • T (X ((T ^ n) u))
      module
  have tail := (hasSum_nat_add_iff' 1).2 (((series u).mapL a).sub (series (a u)))
  rw [sub_eq_iff_comm]
  --> ⊢ a ((exp T) u) - (exp T) (a u) = X ((exp T) u)
  simpa using tail.unique (((series u).mapL X).congr_fun fun n => by
    --> n : ℕ
    --> ⊢ a (((ContinuousLinearMap.apply ℂ E) u) ((↑(n + 1).factorial)⁻¹ • T ^ (n + 1))) - ((ContinuousLinearMap.apply ℂ E) (a u)) ((↑(n + 1).factorial)⁻¹ • T ^ (n + 1)) = X (((ContinuousLinearMap.apply ℂ E) u) ((↑n.factorial)⁻¹ • T ^ n))
    simp only [ContinuousLinearMap.apply_apply, map_smul, power, Nat.factorial_succ]
    --> ⊢ (↑((n + 1) * n.factorial))⁻¹ • ((T ^ (n + 1)) (a u) + (↑n + 1) • X ((T ^ n) u)) - (↑((n + 1) * n.factorial))⁻¹ • (T ^ (n + 1)) (a u) = (↑n.factorial)⁻¹ • X ((T ^ n) u)
    match_scalars <;> field)

namespace Ansatz

open Quasiparticles

variable [FiniteDimensional ℂ E] (C : Ansatz G E) (s r : Fin 4) (p q : G) (u : E)

/-- The dressed annihilator. -/
def A : E →L[ℂ] E := C.a (s, p) - C.X s p

/-- **The trial state.** -/
def Ψ : E := (‖exp C.T C.sea‖⁻¹ : ℂ) • exp C.T C.sea

theorem A_apply : C.A s p u = C.a (s, p) u - C.X s p u := rfl

theorem X_anticomm : C.X s p (C.X s q u) = -C.X s q (C.X s p u) :=
  C.map_X (by simp [Passes, X_star]) ..

theorem A_anticomm : C.A s p (C.A s q u) = -C.A s q (C.A s p u) := by
  simp only [A_apply, map_sub, a_X]
  --> ⊢ (C.a (s, p)) ((C.a (s, q)) u) - (C.X s p) ((C.a (s, q)) u) - (-(C.X s q) ((C.a (s, p)) u) - (C.X s p) ((C.X s q) u)) = -((C.a (s, q)) ((C.a (s, p)) u) - (C.X s q) ((C.a (s, p)) u) - (-(C.X s p) ((C.a (s, q)) u) - (C.X s q) ((C.X s p) u)))
  rw [C.car.anticomm, C.X_anticomm]; /-> ⊢ -(C.a (s, q)) ((C.a (s, p)) u) - (C.X s p) ((C.a (s, q)) u) - (-(C.X s q) ((C.a (s, p)) u) - -(C.X s q) ((C.X s p) u)) = … -/ abel

/-- `A` is a derivative. -/
theorem A_star (i) :
    C.A s p (star (C.a i) u) = (if i = (s, p) then u else 0) - star (C.a i) (C.A s p u) := by
  simp only [A_apply, X_star, C.car.apply_star, map_sub]; /-> ⊢ (if i = (s, p) then u else 0) - (star (C.a i)) ((C.a (s, p)) u) - -(star (C.a i)) ((C.X s p) u) = (if i = (s, p) then u else 0) - ((star (C.a i)) ((C.a (s, p)) u) - (star (C.a i)) ((C.X s p) u)) -/ abel

/-- `exp T` turns the bare annihilators into the dressed ones. -/
theorem A_exp : C.A s p (exp C.T u) = exp C.T (C.a (s, p) u) :=
  apply_exp_of_commutator (C.a_T s p)
    (fun u => by simp only [C.T_apply s, map_sum, X_star]; congr! 1; rw [X_anticomm]; simp) u

theorem bijective_exp : Function.Bijective ⇑(exp C.T) :=
  let := NormedAlgebra.restrictScalars ℚ ℂ (E →L[ℂ] E)
  ContinuousLinearMap.isUnit_iff_bijective.1 (isUnit_exp _)

theorem exp_sea_ne : exp C.T C.sea ≠ 0 := (map_ne_zero_iff _ C.bijective_exp.1).2 C.sea_ne

@[simp] theorem norm_Ψ : ‖C.Ψ‖ = 1 := by simp [Ψ, norm_smul, exp_sea_ne]

@[simp] theorem A_Ψ : C.A s p C.Ψ = 0 := by simp [Ψ, A_exp, (C.vacuum C.sea).2 ⟨1, one_smul ..⟩]

/-- On the state, removing a quasiparticle is the same as creating the three others. -/
theorem a_Ψ : C.a (s, p) C.Ψ = C.X s p C.Ψ := sub_eq_zero.1 (C.A_Ψ s p)

/-! ### Conserved charges -/

variable {C u} {c : Fin 4 × G → ℝ} {x : ℝ}

/-- A conserved charge commutes with `exp T`. -/
theorem Conserves.hasTotal_exp (h : C.Conserves c) :
    HasTotal C.a c x (exp C.T u) ↔ HasTotal C.a c x u := by
  rw [hasTotal_iff, hasTotal_iff, ← map_smul, ← mul_apply_eq_comp, h.commute.exp_right.eq]
  --> ⊢ (exp C.T * counter C.a c) u = (exp C.T) (↑x • u) ↔ (counter C.a c) u = ↑x • u
  exact C.bijective_exp.1.eq_iff

theorem reaches_Ψ : C.Reaches C.Ψ := fun _ h =>
  .smul (h.hasTotal_exp.2 (by simp [HasTotal, (C.vacuum C.sea).2 ⟨1, one_smul ..⟩])) _

variable (C)

theorem hasSurplus_Ψ : C.HasSurplus s 0 C.Ψ := reaches_Ψ _ (C.conserves_surplus s)

variable {C s}

/-- The Laplacian of the dressed operators keeps the surplus. -/
theorem HasSurplus.laplace (h : C.HasSurplus s x u) :
    C.HasSurplus s x (star (C.A s p) (C.A s p u)) := by
  obtain ⟨y, e⟩ : ∃ y : G → G → ℂ, C.X s p = ∑ i, ∑ j,
      y i j • (star (C.a (s + 1, i)) * star (C.a (s + 2, j)) * star (C.a (s + 3, -p - i - j))) := by
    apply Exists.intro; ext u
    --> h : C.HasSurplus s x u✝  ⊢ (C.X s p) u = (∑ i, ∑ j, ?w i j • …) u
    simp only [X_apply, triple, LinearMap.comp_apply, C.create_apply (s + 1),
      C.create_apply (s + 2), create_uniform, map_sum, map_smul, smul_sum, smul_smul,
      _root_.sum_apply, smul_apply]
    --> ⊢ ∑ x, ∑ x_1, (↑(-C.τ * speciesSign s * C.w s p) * (↑(C.w (s + 1) x) * (↑(C.w (s + 2) x_1) * ↑(C.w (s + 3) (-p - x - x_1))))) • (star (C.a (s + 1, x))) ((star (C.a (s + 2, x_1))) ((star (C.a (s + 3, -p - x - x_1))) u)) = ∑ x, ∑ x_1, ?w x x_1 • (star (C.a (s + 1, x)) * star (C.a (s + 2, x_1)) * star (C.a (s + 3, -p - x - x_1))) u
    rfl
  replace h : C.HasSurplus s _ (C.A s p u) := (h.destroy s p).sub (by
    --> ⊢ HasTotal C.a (fun x => surplus s x.1) (x - surplus s s) (↑(C.X s p) u)
    simp only [e, ContinuousLinearMap.coe_coe, _root_.sum_apply]
    --> ⊢ HasTotal C.a (fun x => surplus s x.1) (x - surplus s s) (∑ x, ∑ i, (y x i • (star (C.a (s + 1, x)) * star (C.a (s + 2, i)) * star (C.a (s + 3, -p - x - i)))) u)
    exact .sum fun i =>
      .sum fun j => .smul ((((h.create ..).create ..).create ..).congr (by simp [surplus]; ring)) _)
  --> h : C.HasSurplus s (x - surplus s s) ((C.A s p) u)
  generalize C.A s p u = v at h
  --> v : E;  h : C.HasSurplus s (x - surplus s s) v  ⊢ C.HasSurplus s x ((star (C.A s p)) v)
  simp only [A, e, star_sub, star_sum, star_smul, star_mul, star_star, sub_apply, _root_.sum_apply]
  --> ⊢ C.HasSurplus s x ((star (C.a (s, p))) v - ∑ x, ∑ i, (star (y x i) • (C.a (s + 3, -p - x - i) * (C.a (s + 2, i) * C.a (s + 1, x)))) v)
  exact ((h.create ..).congr (by simp)).sub (.sum fun i => .sum fun j =>
    .smul ((((h.destroy ..).destroy ..).destroy ..).congr (by simp [surplus]; ring)) _)

/-- If species `s` isn't in the minority, then only the state itself has no derivative by it. -/
theorem HasSurplus.eq_smul (h : C.HasSurplus s x u) (hx : 0 ≤ x) (flat : ∀ p, C.A s p u = 0) :
    ∃ z : ℂ, z • C.Ψ = u := by
  -- Undress the vector. It then has no quasiparticles of species `s`, and so by its surplus none at
  -- all.
  obtain ⟨v, rfl⟩ := C.bijective_exp.2 u
  --> v : E;  h : C.HasSurplus s x ((exp C.T) v);  flat : ∀ (p : G), (C.A s p) ((exp C.T) v) = 0
  --> ⊢ ∃ z, z • C.Ψ = (exp C.T) v
  simp only [A_exp, map_eq_zero_iff _ C.bijective_exp.1] at flat
  --> flat : ∀ (p : G), (C.a (s, p)) v = 0
  have total := ((C.conserves_surplus s).hasTotal_exp.1 h).sum_norm_sq
  --> total : ∑ i, surplus s i.1 * ‖(C.a i) v‖ ^ 2 = x * ‖v‖ ^ 2
  rw [sum_congr rfl (g := fun i => -‖C.a i v‖ ^ 2) fun ⟨r, p⟩ _ => by
    --> x✝¹ : Fin 4 × G;  r : Fin 4;  p : G;  x✝ : (r, p) ∈ univ
    --> ⊢ surplus s (r, p).1 * ‖(C.a (r, p)) v‖ ^ 2 = -‖(C.a (r, p)) v‖ ^ 2
    by_cases e : r = s <;> simp [surplus, e, flat], sum_neg_distrib] at total
  --> total : -∑ x, ‖(C.a x) v‖ ^ 2 = x * ‖v‖ ^ 2
  obtain ⟨z, rfl⟩ := (C.vacuum v).1 (by
    --> ⊢ ∀ (i : Fin 4 × G), (C.a i) v = 0
    have : ∑ i, ‖C.a i v‖ ^ 2 = 0 := le_antisymm (by nlinarith [sq_nonneg ‖v‖]) (by positivity)
    simpa [sum_eq_zero_iff_of_nonneg] using this)
  --> z : ℂ;  h : C.HasSurplus s x ((exp C.T) (z • C.sea));  flat : ∀ (p : G), (C.a (s, p)) (z • C.sea) = 0
  --> total : -∑ x, ‖(C.a x) (z • C.sea)‖ ^ 2 = x * ‖z • C.sea‖ ^ 2
  --> ⊢ ∃ z_1, z_1 • C.Ψ = (exp C.T) (z • C.sea)
  exact ⟨z * ‖exp C.T C.sea‖, by simp [Ψ, smul_smul, exp_sea_ne]⟩

end Ansatz

end Jellium.Doubles

end

end Jellium.Upper.Doubles.State

section Jellium.Upper.Doubles.Poincare

/-!
# The curvature of the state

The anticommutators of the dressed operators are 1 plus those of `X`. Those consist of seven
squares, in which one quasiparticle meets up to two others at the same point. Pauli's principle
bounds them, however many quasiparticles there are in all. So the state obeys Poincaré's inequality,
with a constant that doesn't depend on the volume.

The *curvature* is the quadratic form of those anticommutators, `∑ ⟪f p, {A p, (A q)†} (f q)⟫`.
`Math/Operator/Bochner.lean` turns bounds on it (`IsWeak.curvature_mem`) into bounds on variances
(`IsWeak.variance_le`).
-/

open Finset Jellium.Fock Jellium.Boxes
open scoped ComplexInnerProductSpace

noncomputable section

namespace Jellium.Doubles.Ansatz

open Quasiparticles

variable {G E : Type*} [AddCommGroup G] [Fintype G] [DecidableEq G] [NormedAddCommGroup E]
  [InnerProductSpace ℂ E] [CompleteSpace E] [FiniteDimensional ℂ E] (C : Ansatz G E) (s r : Fin 4)
  (f : G → E) {N : Norms} {x : ℝ} {u : E}

/-- The curvature, in terms of the three creators at a point. -/
theorem curvature_A :
    letI F (q) := (C.w s (-q) : ℂ) • f (-q); letI d (r) := C.destroy r (C.w r)
    curvature (C.A s) f =
      ∑ p, ‖f p‖ ^ 2 + C.τ ^ 2 *
        (‖d (s + 3) (d (s + 2) (d (s + 1) F)) 0‖ ^ 2 + (crossed (C.triple s C.w) F).re) := by
  -- `X` contains only the other species, so it anticommutes with both bare operators.
  have split : curvature (C.A s) f = ∑ p, ‖f p‖ ^ 2 + curvature (C.X s) f := by
    have mixed (p q u) : C.a (s, p) (star (C.X s q) u) = -star (C.X s q) (C.a (s, p) u) :=
      ext_inner_left ℂ fun v => by
        --> p q : G;  u v : E  ⊢ ⟪v, (C.a (s, p)) ((star (C.X s q)) u)⟫ = ⟪v, -(star (C.X s q)) ((C.a (s, p)) u)⟫
        rw [← (inner_star_apply ..).1, (inner_star_apply ..).2, X_star]; /-> ⊢ ⟪-(star (C.a (s, p))) ((C.X s q) v), u⟫ = ⟪v, -(star (C.X s q)) ((C.a (s, p)) u)⟫ -/ simp [inner_star_apply]
    have each (p q u) : C.A s p (star (C.A s q) u) + star (C.A s q) (C.A s p u) =
        (if q = p then u else 0) + (C.X s p (star (C.X s q) u) + star (C.X s q) (C.X s p u)) := by
      simp [A, mixed, X_star, C.car.apply_star]; /-> ⊢ (if q = p then u else 0) - (star (C.a (s, q))) ((C.a (s, p)) u) + (star (C.X s q)) ((C.a (s, p)) u) - (-(star (C.a (s, q))) ((C.X s p) u) - (C.X s p) ((star (C.X s q)) u)) + ((star (C.a (s, q))) ((C.a (s, p)) u) - (star (C.a (s, q))) ((C.X s p) u) - ((star (C.X s q)) ((C.a (s, p)) u) - (star (C.X s q)) ((C.X s p) u))) = … -/ abel
    simp only [curvature, each, inner_add_right _ (ite ..), Complex.add_re, sum_add_distrib,
      apply_ite, inner_zero_right, Complex.zero_re, Fintype.sum_ite_eq, norm_sq_eq_re]
  rw [split, curvature_eq, mul_add, show C.τ ^ 2 = (-C.τ * speciesSign s) ^ 2 by simp [mul_pow],
    ← norm_ofReal_smul_sq]
  --> ⊢ ∑ p, ‖f p‖ ^ 2 + (‖∑ p, (star (C.X s p)) (f p)‖ ^ 2 + ∑ q, ∑ p, ⟪(C.X s q) (f p), (C.X s p) (f q)⟫.re) = ∑ p, ‖f p‖ ^ 2 + (‖↑(-C.τ * speciesSign s) • …‖ ^ 2 + (-C.τ * speciesSign s) ^ 2 * …)
  congr 2
  --> ⊢ ‖∑ p, (star (C.X s p)) (f p)‖ ^ 2 = …
  · refine congrArg (‖·‖ ^ 2) (ext_inner_left ℂ fun v => ?_)
    --> v : E  ⊢ ⟪v, ∑ p, (star (C.X s p)) (f p)⟫ = ⟪v, …⟫
    have last (φ : G → E) : ⟪v, φ 0⟫ = ∑ q, ⟪uniform v q, φ q⟫ := by
      rw [Fintype.sum_eq_single 0] <;> simp +contextual [uniform_apply]
    rw [inner_smul_right, last (C.destroy _ _ _), ← inner_create, ← inner_create, ← inner_create,
      ← sum_opposite, inner_sum, mul_sum]
    --> ⊢ ∑ i, ⟪v, (star (C.X s (-i))) (f (-i))⟫ = ∑ i, ↑(-C.τ * speciesSign s) * ⟪(C.create (s + 1) (C.w (s + 1))) ((C.create (s + 2) (C.w (s + 2))) ((C.create (s + 3) (C.w (s + 3))) (uniform v))) i, ↑(C.w s (-i)) • f (-i)⟫
    simp only [inner_star_apply, X_apply, inner_smul_left, inner_smul_right, Complex.conj_ofReal]
    --> ⊢ ∑ x, ↑(-C.τ * speciesSign s * C.w s (-x)) * ⟪(C.triple s C.w) v (- -x), f (-x)⟫ = ∑ x, ↑(-C.τ * speciesSign s) * (↑(C.w s (-x)) * ⟪(C.create (s + 1) (C.w (s + 1))) … x, f (-x)⟫)
    simp [triple, mul_assoc]
  -- The crossed terms agree after reversing both momenta.
  --> ⊢ ∑ q, ∑ p, ⟪(C.X s q) (f p), (C.X s p) (f q)⟫.re = (-C.τ * speciesSign s) ^ 2 * (crossed (C.triple s C.w) fun q => ↑(C.w s (-q)) • f (-q)).re
  simp only [crossed, Complex.re_sum, mul_sum]
  --> ⊢ … = ∑ x, ∑ i, (-C.τ * speciesSign s) ^ 2 * ⟪(C.triple s C.w) (↑(C.w s (-i)) • f (-i)) x, (C.triple s C.w) (↑(C.w s (-x)) • f (-x)) i⟫.re
  refine Fintype.sum_equiv (.neg G) _ _ fun q => Fintype.sum_equiv (.neg G) _ _ fun p => ?_
  --> q p : G
  --> ⊢ … = (-C.τ * speciesSign s) ^ 2 * ⟪(C.triple s C.w) (↑(C.w s (-(Equiv.neg G) p)) • f (-(Equiv.neg G) p)) ((Equiv.neg G) q), (C.triple s C.w) (↑(C.w s (-(Equiv.neg G) q)) • f (-(Equiv.neg G) q)) ((Equiv.neg G) p)⟫.re
  simp only [X_apply, map_smul, Pi.smul_apply, inner_smul_left, inner_smul_right,
    Complex.conj_ofReal, Complex.re_ofReal_mul, Equiv.neg_apply, neg_neg]
  --> ⊢ -C.τ * speciesSign s * C.w s p * (-C.τ * speciesSign s * C.w s q * ⟪(C.triple s C.w) (f p) (-q), (C.triple s C.w) (f q) (-p)⟫.re) = (-C.τ * speciesSign s) ^ 2 * (C.w s q * (C.w s p * ⟪(C.triple s C.w) (f p) (-q), (C.triple s C.w) (f q) (-p)⟫.re))
  ring

/-- The state is weak enough, and has the norms `N`. -/
structure IsWeak (N : Norms) : Prop extends N.Hold (perVolume C.τ) C.w

namespace IsWeak

variable {C} (h : C.IsWeak N)
include h

omit [FiniteDimensional ℂ E] in
theorem signs : (∀ s, 0 ≤ N.peak s) ∧ (∀ s, 0 ≤ N.mass s) ∧ ∀ s r, 0 ≤ N.bubble s r :=
  ⟨fun s => (sq_nonneg _).trans (h.peak s 0),
    fun s => (mul_nonneg C.τ_pos.le (by positivity)).trans (h.mass s).le,
    fun s r => (mul_nonneg C.τ_pos.le (by positivity)).trans (h.bubble s r 0).le⟩

omit [FiniteDimensional ℂ E] in
theorem peak_le : ∑ k, C.w s k ^ 2 * ‖f k‖ ^ 2 ≤ N.peak s * ∑ k, ‖f k‖ ^ 2 := by
  grw [mul_sum, h.peak]

omit [FiniteDimensional ℂ E] in
theorem mass_le : ∑ k, C.w s k ^ 2 ≤ N.mass s / C.τ := (le_div_iff₀' C.τ_pos).2 (h.mass s).le

omit [FiniteDimensional ℂ E] in
theorem bubble_le :
    ∑ j, C.w s j ^ 2 * ∑ k, C.w r k ^ 2 * ‖f (k + j)‖ ^ 2 ≤
      N.bubble s r / C.τ * ∑ k, ‖f k‖ ^ 2 := by
  simp only [mul_sum]
  --> ⊢ ∑ x, ∑ i, C.w s x ^ 2 * (C.w r i ^ 2 * ‖f (i + x)‖ ^ 2) ≤ ∑ i, N.bubble s r / C.τ * ‖f i‖ ^ 2
  refine le_of_eq_of_le ?_ (sum_le_sum fun q _ =>
    mul_le_mul_of_nonneg_right ((le_div_iff₀' C.τ_pos).2 (h.bubble s r q).le) (sq_nonneg _))
  --> ⊢ … = ∑ i, (∑ k, (fun k => (fun x => C.w s x ^ 2) k * (fun x => C.w r x ^ 2) (i - k)) k) * ‖f i‖ ^ 2
  simp only [sum_mul]
  --> ⊢ … = ∑ x, ∑ i, C.w s i ^ 2 * C.w r (x - i) ^ 2 * ‖f x‖ ^ 2
  rw [sum_comm, eq_comm, sum_sum_shift]
  --> ⊢ ∑ q, ∑ k, C.w s k ^ 2 * C.w r (q + k - k) ^ 2 * ‖f (q + k)‖ ^ 2 = ∑ y, ∑ x, C.w s x ^ 2 * (C.w r y ^ 2 * ‖f (y + x)‖ ^ 2)
  simp [mul_assoc]

/-- **The curvature is close to 1.** -/
theorem curvature_mem :
    N.leastCurvature s * ∑ p, ‖f p‖ ^ 2 ≤ curvature (C.A s) f ∧
    curvature (C.A s) f ≤ N.mostCurvature s * ∑ p, ‖f p‖ ^ 2 := by
  rw [curvature_A]
  have size := h.peak_le s f
  --> size : ∑ k, C.w s k ^ 2 * ‖f k‖ ^ 2 ≤ N.peak s * ∑ k, ‖f k‖ ^ 2  ⊢ (long)
  simp only [← norm_ofReal_smul_sq] at size
  --> size : ∑ x, ‖↑(C.w s x) • f x‖ ^ 2 ≤ N.peak s * ∑ k, ‖f k‖ ^ 2  ⊢ (long)
  set F := fun q => (C.w s (-q) : ℂ) • f (-q)
  replace size : ∑ q, ‖F q‖ ^ 2 ≤ _ := (sum_opposite _).trans_le size
  --> size : ∑ q, ‖F q‖ ^ 2 ≤ N.peak s * ∑ k, ‖f k‖ ^ 2  ⊢ (long)
  clear_value F
  simp only [crossed_triple]
  -- Each bound keeps the squares of one sign.
  obtain ⟨_, peak, mass, bubble⟩ := And.intro C.τ_pos h.signs
  --> left✝ : 0 < C.τ;  peak : ∀ (s : Fin 4), 0 ≤ N.peak s;  mass : ∀ (s : Fin 4), 0 ≤ N.mass s
  --> bubble : ∀ (s r : Fin 4), 0 ≤ N.bubble s r  ⊢ (long)
  have pauli (r φ) :=
    (C.destroy_le r (C.w r) φ).trans (mul_le_mul_of_nonneg_right (h.mass_le r) (by positivity))
  --> pauli : ∀ (r : Fin 4) (φ : G → E), ∑ q, ‖C.destroy r (C.w r) φ q‖ ^ 2 ≤ N.mass r / C.τ * ∑ q, ‖φ q‖ ^ 2
  --> ⊢ (long)
  obtain ⟨_, _, _, _, _, _, _, _, _⟩ : _ ∧ _ ∧ _ ∧ _ ∧ _ ∧ _ ∧ _ ∧ _ ∧ _ :=
    ⟨peak (s + 1), peak (s + 2), peak (s + 3), mass (s + 1), mass (s + 2), mass (s + 3),
      bubble (s + 1) (s + 2), bubble (s + 1) (s + 3), bubble (s + 2) (s + 3)⟩
  --> left✝⁷ : 0 ≤ N.peak (s + 1);  left✝⁶ : 0 ≤ N.peak (s + 2);  left✝⁵ : 0 ≤ N.peak (s + 3)
  --> left✝⁴ : 0 ≤ N.mass (s + 1);  left✝³ : 0 ≤ N.mass (s + 2);  left✝² : 0 ≤ N.mass (s + 3)
  --> left✝¹ : 0 ≤ N.bubble (s + 1) (s + 2);  left✝ : 0 ≤ N.bubble (s + 1) (s + 3)
  --> right✝ : 0 ≤ N.bubble (s + 2) (s + 3)  ⊢ (long)
  constructor
  · refine le_trans ?_ (add_le_add le_rfl
      (mul_le_mul_of_nonneg_left (sub_le_sub_right (a := 0) (by positivity) _) (sq_nonneg _)))
    --> ⊢ N.leastCurvature s * ∑ p, ‖f p‖ ^ 2 ≤ ∑ p, ‖f p‖ ^ 2 + C.τ ^ 2 * (0 - (∑ x, C.w (s + 1) x ^ 2 * ∑ x_1, C.w (s + 2) x_1 ^ 2 * ‖C.destroy (s + 3) (C.w (s + 3)) F (x_1 + x)‖ ^ 2 + ∑ x, C.w (s + 1) x ^ 2 * ∑ x_1, C.w (s + 3) x_1 ^ 2 * ‖C.destroy (s + 2) (C.w (s + 2)) F (x_1 + x)‖ ^ 2 + ∑ x, C.w (s + 2) x ^ 2 * ∑ x_1, C.w (s + 3) x_1 ^ 2 * ‖C.destroy (s + 1) (C.w (s + 1)) F (x_1 + x)‖ ^ 2))
    grw [h.bubble_le, h.bubble_le, h.bubble_le, pauli, pauli, pauli, size]
    --> ⊢ N.leastCurvature s * ∑ p, ‖f p‖ ^ 2 ≤ ∑ p, ‖f p‖ ^ 2 + C.τ ^ 2 * (0 - (N.bubble (s + 1) (s + 2) / C.τ * (N.mass (s + 3) / C.τ * (N.peak s * ∑ k, ‖f k‖ ^ 2)) + N.bubble (s + 1) (s + 3) / C.τ * (N.mass (s + 2) / C.τ * (N.peak s * ∑ k, ‖f k‖ ^ 2)) + N.bubble (s + 2) (s + 3) / C.τ * (N.mass (s + 1) / C.τ * (N.peak s * ∑ k, ‖f k‖ ^ 2))))
    exact le_of_eq (by unfold Norms.leastCurvature; /-> ⊢ (1 - N.peak s * (N.mass (s + 1) * N.bubble (s + 2) (s + 3) + N.mass (s + 2) * N.bubble (s + 1) (s + 3) + N.mass (s + 3) * N.bubble (s + 1) (s + 2))) * ∑ p, ‖f p‖ ^ 2 = … -/ field)
  have three (j) := h.bubble_le (s + 2) (s + 3) (F <| · + j)
  --> three : ∀ (j : G), ∑ j_1, C.w (s + 2) j_1 ^ 2 * ∑ k, C.w (s + 3) k ^ 2 * ‖F (k + j_1 + j)‖ ^ 2 ≤ N.bubble (s + 2) (s + 3) / C.τ * ∑ k, ‖F (k + j)‖ ^ 2
  --> ⊢ (long)
  simp only [add_assoc, sum_shift _ (‖F ·‖ ^ 2)] at three
  --> three : ∀ (j : G), ∑ x, C.w (s + 2) x ^ 2 * ∑ x_1, C.w (s + 3) x_1 ^ 2 * ‖F (x_1 + (x + j))‖ ^ 2 ≤ N.bubble (s + 2) (s + 3) / C.τ * ∑ q, ‖F q‖ ^ 2
  --> ⊢ (long)
  grw [sub_le_self _ (by positivity), three, ← sum_mul, h.mass_le, h.peak_le, h.peak_le, h.peak_le]
  repeat grw [pauli]
  --> ⊢ ∑ p, ‖f p‖ ^ 2 + C.τ ^ 2 * (N.mass (s + 1) / C.τ * (N.bubble (s + 2) (s + 3) / C.τ * ∑ q, ‖F q‖ ^ 2) + N.peak (s + 1) * (N.mass (s + 3) / C.τ * (N.mass (s + 2) / C.τ * ∑ q, ‖F q‖ ^ 2)) + N.peak (s + 2) * (N.mass (s + 3) / C.τ * (N.mass (s + 1) / C.τ * ∑ q, ‖F q‖ ^ 2)) + N.peak (s + 3) * (N.mass (s + 2) / C.τ * (N.mass (s + 1) / C.τ * ∑ q, ‖F q‖ ^ 2))) ≤ N.mostCurvature s * ∑ p, ‖f p‖ ^ 2
  grw [size]
  exact le_of_eq (by unfold Norms.mostCurvature Norms.filling; field)

variable {s}

/-- **Poincaré's inequality** for the coupled-cluster state. The derivatives by one species bound
the variance of any vector in which that species isn't in the minority. -/
theorem variance_le (hu : C.HasSurplus s x u) (hx : 0 ≤ x) :
    variance C.Ψ u ≤ (∑ p, ‖C.A s p u‖ ^ 2) / N.leastCurvature s := by
  rw [le_div_iff₀' (h.least s)]
  --> ⊢ N.leastCurvature s * variance C.Ψ u ≤ ∑ p, ‖(C.A s p) u‖ ^ 2
  refine (le_gradient_of_curvature (S := sector C.a (surplus s ·.1) x ⊓ (innerₛₗ ℂ C.Ψ).ker)
    (h.least s).le (C.A_anticomm s) (h.curvature_mem s · |>.1)
    (fun u hu p => ⟨HasSurplus.laplace p hu.1, by simp [inner_star_apply]⟩) (fun u hu flat => ?_)
    ⟨hu.sub ?_, by simp [inner_sub_right, inner_smul_right]⟩).trans_eq (by simp)
  --> hu✝ : C.HasSurplus s x u✝;  hu : u ∈ sector C.a (fun x => surplus s x.1) x ⊓ ((innerₛₗ ℂ) C.Ψ).ker
  --> flat : ∀ (p : G), (C.A s p) u = 0  ⊢ u = 0
  · obtain ⟨z, rfl⟩ := HasSurplus.eq_smul hu.1 hx flat
    --> z : ℂ;  hu : z • C.Ψ ∈ sector C.a (fun x => surplus s x.1) x ⊓ ((innerₛₗ ℂ) C.Ψ).ker
    --> flat : ∀ (p : G), (C.A s p) (z • C.Ψ) = 0  ⊢ z • C.Ψ = 0
    simp [show z = 0 by simpa using hu.2]
  --> ⊢ HasTotal C.a (fun x => surplus s x.1) x (⟪C.Ψ, u⟫ • C.Ψ)
  by_cases zero : ⟪C.Ψ, u⟫ = 0
  --> zero : ⟪C.Ψ, u⟫ = 0
  · simp [zero, HasTotal]
  --> zero : ¬⟪C.Ψ, u⟫ = 0
  · exact ((C.hasSurplus_Ψ s).congr ((C.hasSurplus_Ψ s).eq_of_inner hu zero)).smul _

/-- Poincaré's inequality for a vector with a positive surplus, which has no mean. -/
theorem norm_sq_le (hu : C.HasSurplus s x u) (hx : 0 < x) :
    ‖u‖ ^ 2 ≤ (∑ p, ‖C.A s p u‖ ^ 2) / N.leastCurvature s := by
  simpa [variance, not_imp_comm.1 ((C.hasSurplus_Ψ s).eq_of_inner hu) hx.ne] using
    h.variance_le hu hx.le

end IsWeak

end Jellium.Doubles.Ansatz

end

end Jellium.Upper.Doubles.Poincare

section Jellium.Upper.Doubles.Excitations

/-!
# Excitations of the state have nearly their free norms

Each use of Poincaré's inequality removes one creator. So a polynomial in the creators has nearly
the same norm on the correlated state as on the sea. This gives the occupation numbers at once.

The main statements are `IsWeak.norm_cubic_le` and `IsWeak.le_norm_cubic`.
-/

open Finset Jellium.Fock Jellium.Boxes
open scoped ComplexInnerProductSpace

noncomputable section

namespace Jellium.Doubles.Ansatz

open Quasiparticles

variable {G E : Type*} [AddCommGroup G] [Fintype G] [DecidableEq G] [NormedAddCommGroup E]
  [InnerProductSpace ℂ E] [CompleteSpace E] [FiniteDimensional ℂ E] (C : Ansatz G E) (s r : Fin 4)
  (p q : G) (y y' : G → ℝ) (Y Y' : G → G → ℝ) (u : E) {N : Norms} {x : ℝ}

/-- The state, with one more of each species but `s`. Their total momentum is `q`, and their
amplitude `Y` depends on the momenta of `s + 1` and `s + 2`. -/
def cubic : E := ∑ k, star (C.a (s + 1, k)) (C.pair (s + 2) (s + 3) (q - k) (Y k) C.Ψ)

/-- The state, with one more of every species. -/
def quartic (Z : G → G → G → ℝ) : E := ∑ k, star (C.a (0, k)) (C.cubic 0 (q - k) (Z k))

theorem smul_triple (c : ℝ) (w : Fin 4 → G → ℝ) :
    (c : ℂ) • C.triple s w C.Ψ q =
      C.cubic s q fun i j => c * (w (s + 1) i * (w (s + 2) j * w (s + 3) (q - i - j))) := by
  simp only [triple, LinearMap.comp_apply, C.create_apply (s + 1), create_create, cubic, pair_apply,
    map_sum, map_smul, smul_sum, smul_smul, Complex.ofReal_mul]

theorem hasSurplus_cubic :
    C.HasSurplus r (0 + surplus r (s + 3) + surplus r (s + 2) + surplus r (s + 1))
      (C.cubic s q Y) :=
  .sum fun _ => ((C.hasSurplus_Ψ r).pair ..).1.create ..

theorem hasSurplus_quartic (Z) : C.HasSurplus 0 0 (C.quartic q Z) :=
  .sum fun _ => ((C.hasSurplus_cubic ..).create ..).congr (by simp [surplus]; /-> ⊢ -1 + -1 + -1 + 3 = 0 -/ norm_num)

theorem A_cubic : C.A (s + 1) p (C.cubic s q Y) = C.pair (s + 2) (s + 3) (q - p) (Y p) C.Ψ := by
  simp only [cubic, map_sum, A_star]; /-> ⊢ ∑ x, ((if (s + 1, x) = (s + 1, p) then (C.pair (s + 2) (s + 3) (q - x) (Y x)) C.Ψ else 0) - (star (C.a (s + 1, x))) ((C.A (s + 1) p) ((C.pair (s + 2) (s + 3) (q - x) (Y x)) C.Ψ))) = … -/ simp [pair_apply, A_star]

/-- The coefficients of `X`. -/
def slope (i j : G) : ℝ :=
  -C.τ * speciesSign s * C.w s p * (C.w (s + 1) i * (C.w (s + 2) j * C.w (s + 3) (-p - i - j)))

theorem a_Ψ_eq_cubic : C.a (s, p) C.Ψ = C.cubic s (-p) (C.slope s p) := by
  rw [a_Ψ, X_apply, smul_triple]; /-> ⊢ (C.cubic s (-p) fun i j => -C.τ * speciesSign s * C.w s p * (C.w (s + 1) i * (C.w (s + 2) j * C.w (s + 3) (-p - i - j)))) = C.cubic s (-p) (C.slope s p) -/ rfl

omit [FiniteDimensional ℂ E] in
theorem sum_slope_sq : ∑ i, ∑ j, C.slope s p i j ^ 2 = bare (perVolume C.τ) C.w s p := by
  rw [bare, convolve_comm]
  --> ⊢ ∑ i, ∑ j, C.slope s p i j ^ 2 = C.w s p ^ 2 * convolve (perVolume C.τ) (fun x => C.w (s + 1) x ^ 2) (convolve (perVolume C.τ) (fun x => C.w (s + 2) x ^ 2) fun x => C.w (s + 3) x ^ 2) (-p)
  simp only [convolve, perVolume, slope, mul_sum, mul_pow, speciesSign_sq]
  --> ⊢ ∑ x, ∑ j, (-C.τ) ^ 2 * 1 * C.w s p ^ 2 * (C.w (s + 1) x ^ 2 * (C.w (s + 2) j ^ 2 * C.w (s + 3) (-p - x - j) ^ 2)) = ∑ x, ∑ i, C.w s p ^ 2 * (C.τ * (C.w (s + 1) x ^ 2 * (C.τ * (C.w (s + 2) i ^ 2 * C.w (s + 3) (-p - x - i) ^ 2))))
  congr! 2; /-> a✝¹ : x✝¹ ∈ univ;  a✝ : x✝ ∈ univ  ⊢ (-C.τ) ^ 2 * 1 * C.w s p ^ 2 * (C.w (s + 1) x✝¹ ^ 2 * (C.w (s + 2) x✝ ^ 2 * C.w (s + 3) (-p - x✝¹ - x✝) ^ 2)) = C.w s p ^ 2 * (C.τ * (C.w (s + 1) x✝¹ ^ 2 * (C.τ * (C.w (s + 2) x✝ ^ 2 * C.w (s + 3) (-p - x✝¹ - x✝) ^ 2)))) -/ ring

theorem norm_smul_star_le (c : ℝ) : ‖(c : ℂ) • star (C.a (s, p)) C.Ψ‖ ^ 2 ≤ c ^ 2 := by
  rw [norm_ofReal_smul_sq, C.norm_star_sq _ _ C.norm_Ψ]
  --> ⊢ c ^ 2 * (1 - C.occupation C.Ψ s p) ≤ c ^ 2
  exact mul_le_of_le_one_right (sq_nonneg c) (sub_le_self _ (sq_nonneg _))

namespace IsWeak

variable {C} (h : C.IsWeak N)
include h

omit [FiniteDimensional ℂ E] in
theorem upper_pos : 0 < N.upper s :=
  one_div_pos.2 (mul_pos (h.least _) (lt_max_of_lt_left (h.least _)))

variable {s r} in
/-- We may differentiate by either member of a pair, and the other has a norm of at most 1. -/
theorem norm_pair_le (ne : s ≠ r) :
    ‖C.pair s r q y C.Ψ‖ ^ 2 ≤ (∑ k, y k ^ 2) / max (N.leastCurvature s) (N.leastCurvature r) := by
  have key (t hx) := h.norm_sq_le ((C.hasSurplus_Ψ t).pair s r q y).1 hx
  --> key : ∀ (t : Fin 4), 0 < 0 + surplus t r + surplus t s → ‖(C.pair s r q y) C.Ψ‖ ^ 2 ≤ (∑ p, ‖(C.A t p) ((C.pair s r q y) C.Ψ)‖ ^ 2) / N.leastCurvature t
  refine max_rec' (‖C.pair s r q y C.Ψ‖ ^ 2 ≤ _ / ·) ?_ ?_ <;>
    refine (key _ ?_).trans (div_le_div_of_nonneg_right ?_ (h.least _).le) <;>
    try · simp [surplus, ne, ne.symm]
  --> ⊢ ∑ p, ‖(C.A s p) ((C.pair s r q y) C.Ψ)‖ ^ 2 ≤ ∑ k, y k ^ 2
  · exact sum_le_sum fun k _ => by
      --> k : G;  x✝ : k ∈ univ  ⊢ ‖(C.A s k) ((C.pair s r q y) C.Ψ)‖ ^ 2 ≤ y k ^ 2
      simpa [pair_apply, A_star, ne.symm] using C.norm_smul_star_le r (q - k) (y k)
  --> ⊢ ∑ p, ‖(C.A r p) ((C.pair s r q y) C.Ψ)‖ ^ 2 ≤ ∑ k, y k ^ 2
  · rw [← sum_reflect q]
    --> ⊢ ∑ q_1, ‖(C.A r (q - q_1)) ((C.pair s r q y) C.Ψ)‖ ^ 2 ≤ ∑ k, y k ^ 2
    exact sum_le_sum fun k _ => by
      --> k : G;  x✝ : k ∈ univ  ⊢ ‖(C.A r (q - k)) ((C.pair s r q y) C.Ψ)‖ ^ 2 ≤ y k ^ 2
      simpa [pair_apply, A_star, ne, apply_ite ⇑(star (C.a _))] using C.norm_smul_star_le s k (y k)

/-- **A cubic excitation has at most `upper` times its free weight.** We differentiate once, which
leaves a pair. -/
theorem norm_cubic_le : ‖C.cubic s q Y‖ ^ 2 ≤ N.upper s * ∑ i, ∑ j, Y i j ^ 2 := by
  have := h.least (s + 1)
  --> this : 0 < N.leastCurvature (s + 1)
  grw [h.norm_sq_le (C.hasSurplus_cubic s (s + 1) q Y) (by simp [surplus]; /-> ⊢ 0 < -1 + -1 + 3 -/ norm_num)]
  --> ⊢ (∑ p, ‖(C.A (s + 1) p) (C.cubic s q Y)‖ ^ 2) / N.leastCurvature (s + 1) ≤ N.upper s * ∑ i, ∑ j, Y i j ^ 2
  simp only [A_cubic]
  --> ⊢ (∑ x, ‖(C.pair (s + 2) (s + 3) (q - x) (Y x)) C.Ψ‖ ^ 2) / N.leastCurvature (s + 1) ≤ N.upper s * ∑ i, ∑ j, Y i j ^ 2
  grw [h.norm_pair_le (s := s + 2) (r := s + 3) _ _ (by simp), ← sum_div, Norms.upper]
  --> ⊢ (∑ i, ∑ k, Y i k ^ 2) / max (N.leastCurvature (s + 2)) (N.leastCurvature (s + 3)) / N.leastCurvature (s + 1) ≤ 1 / (N.leastCurvature (s + 1) * max (N.leastCurvature (s + 2)) (N.leastCurvature (s + 3))) * ∑ i, ∑ j, Y i j ^ 2
  exact le_of_eq (by ring)

/-- A quartic excitation has a mean, so one more derivative bounds only its variance. -/
theorem variance_quartic_le (Z) :
    variance C.Ψ (C.quartic q Z) ≤ N.upper 0 / N.leastCurvature 0 * ∑ k, ∑ i, ∑ j, Z k i j ^ 2 := by
  have := h.least 0
  --> this : 0 < N.leastCurvature 0
  grw [h.variance_le (C.hasSurplus_quartic q Z) le_rfl, div_mul_eq_mul_div, mul_sum]
  --> ⊢ (∑ p, ‖(C.A 0 p) (C.quartic q Z)‖ ^ 2) / N.leastCurvature 0 ≤ (∑ i, N.upper 0 * ∑ i_1, ∑ j, Z i i_1 j ^ 2) / N.leastCurvature 0
  gcongr with k
  --> k : G;  a✝ : k ∈ univ  ⊢ ‖(C.A 0 k) (C.quartic q Z)‖ ^ 2 ≤ N.upper 0 * ∑ i, ∑ j, Z k i j ^ 2
  refine le_of_eq_of_le ?_ (h.norm_cubic_le 0 (q - k) _)
  --> ⊢ ‖(C.A 0 k) (C.quartic q Z)‖ ^ 2 = ‖C.cubic 0 (q - k) (Z k)‖ ^ 2
  simp only [quartic, map_sum, A_star]
  --> ⊢ ‖∑ x, ((if (0, x) = (0, k) then C.cubic 0 (q - x) (Z x) else 0) - (star (C.a (0, x))) ((C.A 0 k) (C.cubic 0 (q - x) (Z x))))‖ ^ 2 = ‖C.cubic 0 (q - k) (Z k)‖ ^ 2
  simp [cubic, pair_apply, A_star]

/-- An occupation is the weight of a cubic excitation, so it is at most `upper` times its value at
second order. -/
theorem occupation_le : C.occupation C.Ψ s p ≤ N.upper s * bare (perVolume C.τ) C.w s p := by
  grw [occupation, a_Ψ_eq_cubic, h.norm_cubic_le, sum_slope_sq]

theorem occupation_le_filling : C.occupation C.Ψ s p ≤ N.upper s * N.filling s := by
  obtain ⟨_, _, _, _⟩ : _ ∧ _ ∧ _ ∧ _ :=
    ⟨C.τ_pos, h.upper_pos s, h.signs.1 s, h.signs.2.2 (s + 2) (s + 3)⟩
  --> left✝² : 0 < C.τ;  left✝¹ : 0 < N.upper s;  left✝ : 0 ≤ N.peak s
  --> right✝ : 0 ≤ N.bubble (s + 2) (s + 3)
  grw [h.occupation_le, bare, convolve_comm, convolve, perVolume, (h.bubble ..).le, ← sum_mul,
    ← mul_assoc C.τ, h.peak s p, Norms.filling, ← (h.mass _).le, perVolume]

/-- **A cubic excitation has at least `lower` times its free weight.** This needs the inequality of
Cramér and Rao only once, since a pair has an explicit commutator. -/
theorem le_norm_cubic : N.lower s * ∑ i, ∑ j, Y i j ^ 2 ≤ ‖C.cubic s q Y‖ ^ 2 := by
  have pos : 0 < N.mostCurvature (s + 1) := (h.least _).trans_le
    (by simpa [Fintype.card_pos] using (h.curvature_mem (s + 1) fun _ => C.Ψ).elim le_trans)
  grw [Norms.lower, div_mul_eq_mul_div, div_le_iff₀' pos,
    ← gradient_le_of_curvature pos
      (h.curvature_mem _ · |>.2) (by simp [A_cubic, pair_apply, A_star]), mul_sum]
  --> ⊢ ∑ i, (1 - N.upper (s + 2) * N.filling (s + 2) - N.upper (s + 3) * N.filling (s + 3)) * ∑ j, Y i j ^ 2 ≤ ∑ p, ‖(C.A (s + 1) p) (C.cubic s q Y)‖ ^ 2
  gcongr with i
  --> i : G;  a✝ : i ∈ univ  ⊢ … ≤ ‖(C.A (s + 1) i) (C.cubic s q Y)‖ ^ 2
  rw [A_cubic, C.norm_pair_sq _ _ C.norm_Ψ (by simp), mul_comm, sum_mul]
  --> ⊢ ∑ i_1, Y i i_1 ^ 2 * … ≤ ‖(star (C.pair (s + 2) (s + 3) (q - i) (Y i))) C.Ψ‖ ^ 2 + ∑ k, Y i k ^ 2 * (1 - C.occupation C.Ψ (s + 2) k - C.occupation C.Ψ (s + 3) (q - i - k))
  refine le_add_of_nonneg_of_le (sq_nonneg _) ?_
  --> ⊢ ∑ i_1, Y i i_1 ^ 2 * (1 - N.upper (s + 2) * N.filling (s + 2) - N.upper (s + 3) * N.filling (s + 3)) ≤ ∑ k, Y i k ^ 2 * (1 - C.occupation C.Ψ (s + 2) k - C.occupation C.Ψ (s + 3) (q - i - k))
  gcongr <;> exact h.occupation_le_filling ..

theorem le_occupation : N.lower s * bare (perVolume C.τ) C.w s p ≤ C.occupation C.Ψ s p := by
  grw [occupation, a_Ψ_eq_cubic, ← h.le_norm_cubic, sum_slope_sq]

/-- By polarisation, the two bounds on the norms control an inner product. The weight `c` is
free. -/
theorem re_inner_cubic_le (c : ℝ) :
    4 * c * ⟪C.cubic s q Y, C.cubic s q Y'⟫.re ≤
      2 * c * (N.upper s + N.lower s) * ∑ i, ∑ j, Y i j * Y' i j +
        (N.upper s - N.lower s) * (∑ i, ∑ j, Y i j ^ 2 + c ^ 2 * ∑ i, ∑ j, Y' i j ^ 2) := by
  have linear (c : ℝ) : C.cubic s q (fun i j => Y i j + c * Y' i j) =
      C.cubic s q Y + (c : ℂ) • C.cubic s q Y' := by
    simp [cubic, pair_apply, add_smul, mul_smul, sum_add_distrib, smul_sum]
  have square (c a b : ℝ) : (a + c * b) ^ 2 = a ^ 2 + 2 * c * (a * b) + c ^ 2 * b ^ 2 := by ring
  have le := add_le_add (h.norm_cubic_le s q fun i j => Y i j + c * Y' i j)
    (h.le_norm_cubic s q fun i j => Y i j + -c * Y' i j)
  --> le : ‖C.cubic s q fun i j => Y i j + c * Y' i j‖ ^ 2 + N.lower s * ∑ i, ∑ j, (Y i j + -c * Y' i j) ^ 2 ≤ N.upper s * ∑ i, ∑ j, (Y i j + c * Y' i j) ^ 2 + ‖C.cubic s q fun i j => Y i j + -c * Y' i j‖ ^ 2
  simp only [linear, norm_add_smul_sq, square, sum_add_distrib, ← mul_sum] at le
  linarith

end IsWeak

end Jellium.Doubles.Ansatz

end

end Jellium.Upper.Doubles.Excitations

/-!
----------------------------------------------------------------------------------------------------
# Chapter 7. The energy of coupled cluster

`Trial.IsSound.not_isLowerBound` bounds the energy of the infinite gas by a few convolutions. It
needs no certificate.

* `Doubles.Fluctuations`: The fluctuations of the density
* `Doubles.Energy`: The energy in a box
* `Doubles.Bound`: The coupled-cluster bound
-/

section Jellium.Upper.Doubles.Fluctuations

/-!
# The fluctuations of the density

A density wave creates a pair, or destroys one, or scatters a quasiparticle. Its variance consists
of a one-body term, the number of pairs that it can destroy, the interference between the two spins,
and the variance of the scattering. We bound the last three.

They are `waves_le`, `interference_le` and `scattering_le`.
-/

open Finset Jellium.Fock Jellium.Boxes
open scoped ComplexInnerProductSpace

noncomputable section

namespace Jellium.Doubles.Ansatz

open Quasiparticles

variable {G E : Type*} [AddCommGroup G] [Fintype G] [DecidableEq G] [NormedAddCommGroup E]
  [InnerProductSpace ℂ E] [CompleteSpace E] [FiniteDimensional ℂ E] (C : Ansatz G E) (H : Gas G)
  (s : Fin 4) (p q : G) {K : Constants}

variable {C H} (S : H.Suits C.τ K C.w)
include S

/-- The derivative of a destroyed pair, by an electron of the other spin. -/
theorem A_star_wave :
    letI found (r t k) := (C.w t k : ℂ) • C.a (r, q - k) C.Ψ
    C.A (s + 2) p (star (C.wave H s q) C.Ψ) =
      ((-C.τ * speciesSign (s + 2) * C.w (s + 2) p : ℝ) : ℂ) • C.create (s + 3) (C.w (s + 3))
        (Pi.single q (((∑ k, C.w s k * C.w (s + 1) (q - k) : ℝ) : ℂ) • C.Ψ) -
          (C.create s (C.w s) (found s (s + 1)) + C.create (s + 1) (C.w (s + 1)) (found (s + 1) s)))
        (-p) := by
  have pass : C.Passes (s + 3) (star (C.wave H s q)) 1 := fun k u => by
    --> k : G;  u : E
    --> ⊢ (star (C.wave H.toHamiltonian s q)) ((star (C.a (s + 3, k))) u) = 1 • (star (C.a (s + 3, k))) ((star (C.wave H.toHamiltonian s q)) u)
    simp [wave, star_pair_apply, C.car.apply_star]
  have comm (i u) : C.a i (star (C.wave H s q) u) = star (C.wave H s q) (C.a i u) :=
    ext_inner_left ℂ fun v => by
      --> i : Fin 4 × G;  u v : E
      --> ⊢ ⟪v, (C.a i) ((star (C.wave H.toHamiltonian s q)) u)⟫ = ⟪v, (star (C.wave H.toHamiltonian s q)) ((C.a i) u)⟫
      rw [← (inner_star_apply ..).1, (inner_star_apply ..).2, wave, pair_star]
      --> ⊢ ⟪(star (C.a i)) ((C.pair s (s + 1) q fun k => H.modes s k * H.modes (s + 1) (q - k)) v), u⟫ = ⟪v, (star (C.pair s (s + 1) q fun k => H.modes s k * H.modes (s + 1) (q - k))) ((C.a i) u)⟫
      simp only [inner_star_apply]
  simp only [A_apply, comm, a_Ψ _ (s + 2), X_apply, map_smul, ← smul_sub, triple, add_assoc,
    Fin.reduceAdd, add_zero, LinearMap.comp_apply, pass.create, one_smul]
  rw [← Pi.sub_apply, ← map_sub]
  refine congrArg _ (congrFun (congrArg _ (funext fun l => ?_)) _)
  --> l : G
  --> ⊢ ((fun x => (star (C.wave H.toHamiltonian s q)) ((C.create s (C.w s)) ((C.create (s + 1) (C.w (s + 1))) (uniform C.Ψ)) x)) - (C.create s (C.w s)) ((C.create (s + 1) (C.w (s + 1))) (uniform …))) l = (… - (((C.create s (C.w s)) fun k => ↑(C.w (s + 1) k) • (C.a (s, q - k)) C.Ψ) + (C.create (s + 1) (C.w (s + 1))) fun k => ↑(C.w s k) • (C.a (s + 1, q - k)) C.Ψ)) l
  simp only [Pi.sub_apply, Pi.add_apply, create_create, wave,
    C.pair_commutator (s := s) (r := s + 1) _ _ _ _ _ (by simp), add_sub_cancel_left]
  -- The three terms of the commutator.
  --> ⊢ ∑ k, ↑(H.modes s k * H.modes (s + 1) (q - k)) • (↑(C.w s k * C.w (s + 1) (l - k)) • ((if l = q then C.Ψ else 0) - (star (C.a (s + 1, l - k))) ((C.a (s + 1, q - k)) C.Ψ)) - ↑(C.w s (l - (q - k)) * C.w (s + 1) (l - (l - (q - k)))) • (star (C.a (s, l - (q - k)))) ((C.a (s, k)) C.Ψ)) = Pi.single q … l - ((C.create s (C.w s)) (fun k => …) l + (C.create (s + 1) (C.w (s + 1))) (fun k => …) l)
  simp only [smul_sub, sum_sub_distrib, create_apply, sub_add_eq_sub_sub_swap]
  refine congrArg₂ _ (congrArg₂ _ ?_ (Fintype.sum_equiv (.subLeft l) _ _ fun k => ?_))
    (Fintype.sum_equiv ((Equiv.subLeft q).trans (.subLeft l)) _ _ fun k => ?_)
  --> ⊢ (∑ x, ↑(H.modes s x * H.modes (s + 1) (q - x)) • ↑(C.w s x * C.w (s + 1) (l - x)) • if l = q then C.Ψ else 0) = …
  · obtain rfl | ne := eq_or_ne l q
    swap
    --> ne : l ≠ q
    simp [ne]
    --> pass : C.Passes (s + 3) (star (C.wave H.toHamiltonian s l)) 1
    --> comm : ∀ (i : Fin 4 × G) (u : E), (C.a i) ((star (C.wave H.toHamiltonian s l)) u) = (star (C.wave H.toHamiltonian s l)) ((C.a i) u)
    --> ⊢ (∑ x, ↑(H.modes s x * H.modes (s + 1) (l - x)) • ↑(C.w s x * C.w (s + 1) (l - x)) • if l = l then C.Ψ else 0) = Pi.single l (↑(∑ k, C.w s k * C.w (s + 1) (l - k)) • C.Ψ) l
    simp only [smul_smul, ← Complex.ofReal_mul, mul_mul_mul_comm _ _ (C.w _ _), S.modes_mul]
    --> ⊢ (∑ x, ↑(C.w s x * C.w (s + 1) (l - x)) • if True then C.Ψ else 0) = …
    simp [sum_smul]
  --> k : G
  --> ⊢ … • ↑(C.w s k * C.w (s + 1) (l - k)) • … = ↑(C.w (s + 1) ((Equiv.subLeft l) k)) • (star (C.a (s + 1, (Equiv.subLeft l) k))) (↑(C.w s (l - (Equiv.subLeft l) k)) • (C.a (s + 1, q - (l - (Equiv.subLeft l) k))) C.Ψ)
  all_goals
    obtain a | a := S.modes s k <;> obtain b | b := S.modes (s + 1) (q - k) <;>
      simp [a_Ψ, X_apply, a, b]
    module

variable (h : C.IsWeak K.toNorms)
include h

/-- **The state has few density waves.** Destroying one leaves a surplus of electrons of the other
spin, so we differentiate by those. -/
theorem waves_le : C.τ * ‖star (C.wave H s q) C.Ψ‖ ^ 2 ≤ K.waves (perVolume C.τ) C.w s q := by
  obtain ⟨_, _, _, _, _, _⟩ : _ ∧ _ ∧ _ ∧ _ ∧ _ ∧ _ := ⟨C.τ_pos, h.least (s + 2), h.signs.1 (s + 2),
    h.signs.2.1 s, h.signs.2.1 (s + 1), h.signs.2.1 (s + 3)⟩
  --> left✝⁴ : 0 < C.τ;  left✝³ : 0 < K.leastCurvature (s + 2);  left✝² : 0 ≤ K.peak (s + 2)
  --> left✝¹ : 0 ≤ K.mass s;  left✝ : 0 ≤ K.mass (s + 1);  right✝ : 0 ≤ K.mass (s + 3)
  have two (u v : E) : ‖u + v‖ ^ 2 ≤ 2 * (‖u‖ ^ 2 + ‖v‖ ^ 2) := by grw [norm_add_le, add_sq_le]
  have found (r t) : ∑ k, ‖(C.w t k : ℂ) • C.a (r, q - k) C.Ψ‖ ^ 2 ≤
      K.upper r * convolve (perVolume C.τ) (bare (perVolume C.τ) C.w r) (C.w t · ^ 2) q / C.τ := by
    rw [convolve_comm, convolve, perVolume, mul_div_assoc, mul_div_cancel_left₀ _ C.τ_pos.ne',
      mul_sum]
    --> ⊢ … ≤ ∑ i, K.upper r * (C.w t i ^ 2 * bare (perVolume C.τ) C.w r (q - i))
    gcongr with k
    --> k : G;  a✝ : k ∈ univ
    --> ⊢ ‖↑(C.w t k) • (C.a (r, q - k)) C.Ψ‖ ^ 2 ≤ K.upper r * (C.w t k ^ 2 * bare (perVolume C.τ) C.w r (q - k))
    grw [norm_ofReal_smul_sq, ← occupation, h.occupation_le, mul_left_comm]
  have plain (c : ℝ) : ∑ k, C.w (s + 2) k ^ 2 *
        ‖C.create (s + 3) (C.w (s + 3)) (Pi.single q ((c : ℂ) • C.Ψ)) (-k)‖ ^ 2 ≤
      c ^ 2 * ∑ k, C.w (s + 2) k ^ 2 * C.w (s + 3) (-q - k) ^ 2 := by
    rw [mul_sum]
    --> ⊢ … ≤ ∑ i, c ^ 2 * (C.w (s + 2) i ^ 2 * C.w (s + 3) (-q - i) ^ 2)
    gcongr 1 with k
    --> k : G;  a✝ : k ∈ univ  ⊢ … ≤ c ^ 2 * (C.w (s + 2) k ^ 2 * C.w (s + 3) (-q - k) ^ 2)
    grw [create_apply, ← sum_reflect (-k), Fintype.sum_eq_single q (by simp +contextual),
      sub_sub_cancel, Pi.single_eq_same, map_smul, norm_ofReal_smul_sq, C.norm_smul_star_le,
      neg_sub_comm]
    --> ⊢ C.w (s + 2) k ^ 2 * (C.w (s + 3) (-q - k) ^ 2 * c ^ 2) ≤ …
    linarith
  -- The leading term is explicit, and Pauli's principle bounds the other two.
  grw [h.norm_sq_le (u := star (C.wave H s q) C.Ψ) ((C.hasSurplus_Ψ (s + 2)).pair ..).2
    (by simp [surplus])]
  --> ⊢ C.τ * ((∑ p, ‖(C.A (s + 2) p) ((star (C.wave H.toHamiltonian s q)) C.Ψ)‖ ^ 2) / K.leastCurvature (s + 2)) ≤ …
  simp only [A_star_wave _ _ _ S, norm_ofReal_smul_sq, mul_pow, speciesSign_sq, mul_assoc,
    ← mul_sum, map_sub, Pi.sub_apply]
  --> ⊢ C.τ * ((-C.τ) ^ 2 * (1 * ∑ i, C.w (s + 2) i ^ 2 * ‖(C.create (s + 3) (C.w (s + 3))) (Pi.single q (↑(∑ k, C.w s k * C.w (s + 1) (q - k)) • C.Ψ)) (-i) - (C.create (s + 3) (C.w (s + 3))) (((C.create s (C.w s)) fun k => ↑(C.w (s + 1) k) • (C.a (s, q - k)) C.Ψ) + (C.create (s + 1) (C.w (s + 1))) fun k => ↑(C.w s k) • (C.a (s + 1, q - k)) C.Ψ) (-i)‖ ^ 2) / K.leastCurvature (s + 2)) ≤ …
  grw [norm_sub_le, add_sq_le]
  --> ⊢ C.τ * ((-C.τ) ^ 2 * (1 * ∑ i, C.w (s + 2) i ^ 2 * (2 * (‖…‖ ^ 2 + ‖…‖ ^ 2))) / K.leastCurvature (s + 2)) ≤ …
  simp only [mul_left_comm _ (2 : ℝ), ← mul_sum]
  --> ⊢ C.τ * (2 * ((-C.τ) ^ 2 * (1 * ∑ i, C.w (s + 2) i ^ 2 * …)) / K.leastCurvature (s + 2)) ≤ …
  simp only [mul_add, sum_add_distrib]
  --> ⊢ C.τ * ((2 * ((-C.τ) ^ 2 * (1 * ∑ x, C.w (s + 2) x ^ 2 * ‖(C.create (s + 3) (C.w (s + 3))) … (-x)‖ ^ 2)) + 2 * ((-C.τ) ^ 2 * (1 * ∑ x, C.w (s + 2) x ^ 2 * ‖(C.create (s + 3) (C.w (s + 3))) … (-x)‖ ^ 2))) / K.leastCurvature (s + 2)) ≤ …
  grw [plain, h.peak_le, sum_opposite (‖C.create _ _ _ ·‖ ^ 2), create_le, h.mass_le]
  --> ⊢ C.τ * ((2 * ((-C.τ) ^ 2 * (1 * (… ^ 2 * ∑ k, C.w (s + 2) k ^ 2 * C.w (s + 3) (-q - k) ^ 2))) + 2 * ((-C.τ) ^ 2 * (1 * (K.peak (s + 2) * (K.mass (s + 3) / C.τ * ∑ q_1, ‖… q_1‖ ^ 2))))) / K.leastCurvature (s + 2)) ≤ …
  simp only [Pi.add_apply]
  --> ⊢ C.τ * ((… + 2 * ((-C.τ) ^ 2 * (1 * (K.peak (s + 2) * (K.mass (s + 3) / C.τ * ∑ x, ‖(C.create s (C.w s)) (fun k => …) x + (C.create (s + 1) (C.w (s + 1))) (fun k => …) x‖ ^ 2))))) / K.leastCurvature (s + 2)) ≤ …
  grw [two, ← mul_sum, sum_add_distrib, create_le, create_le, h.mass_le, h.mass_le, found, found]
  --> ⊢ C.τ * ((… + 2 * ((-C.τ) ^ 2 * (1 * (K.peak (s + 2) * (K.mass (s + 3) / C.τ * (2 * (K.mass s / C.τ * (K.upper s * convolve (perVolume C.τ) (bare (perVolume C.τ) C.w s) (fun x => C.w (s + 1) x ^ 2) q / C.τ) + K.mass (s + 1) / C.τ * (K.upper (s + 1) * convolve (perVolume C.τ) (bare (perVolume C.τ) C.w (s + 1)) (fun x => C.w s x ^ 2) q / C.τ)))))))) / K.leastCurvature (s + 2)) ≤ …
  rw [Norms.waves, convolve.eq_1 _ (C.w s), pairWeight, convolve.eq_1 _ _ _ (-q), perVolume,
    perVolume]
  --> ⊢ … ≤ (2 * ((C.τ * ∑ k, C.w s k * C.w (s + 1) (q - k)) ^ 2 * (C.τ * ∑ k, C.w (s + 2) k ^ 2 * C.w (s + 3) (-q - k) ^ 2)) + 4 * K.peak (s + 2) * K.mass (s + 3) * (K.mass s * K.upper s * convolve (perVolume C.τ) (bare (perVolume C.τ) C.w s) (fun x => C.w (s + 1) x ^ 2) q + K.mass (s + 1) * K.upper (s + 1) * convolve (perVolume C.τ) (bare (perVolume C.τ) C.w (s + 1)) (fun x => C.w s x ^ 2) q)) / K.leastCurvature (s + 2)
  exact le_of_eq (by field)

/-- **The gain.** It is an inner product of two cubic excitations. -/
theorem interference_le :
    2 * C.τ ^ 2 * ∑ q, H.capped none q * C.interference C.Ψ H q ≤
      -H.gain (perVolume C.τ) K C.w := by
  have sort (F : G → G → G → ℝ) :
      ∑ q, ∑ k, ∑ i, F q k i = ∑ p, ∑ i, ∑ j, F (i + j) (-p - i - j) i := by
    simp only [← Fintype.sum_prod_type']
    --> ⊢ ∑ x, F x.1 x.2.1 x.2.2 = ∑ x, F (x.2.1 + x.2.2) (-x.1 - x.2.1 - x.2.2) x.2.1
    exact (Fintype.sum_equiv (ι := G × G × G) (κ := G × G × G)
      ⟨fun (p, i, j) => (i + j, -p - i - j, i),
        fun (q, k, i) => (-q - k, i, q - i), fun _ => by ext <;> dsimp <;> abel,
        fun _ => by ext <;> dsimp <;> abel⟩ _ _ fun _ => rfl).symm
  have cancel (p i j : G) : -(i + j) - (-p - i - j) = p := by abel
  -- Let the creator of the down hole act on the bra, where it becomes a cubic excitation. The other
  -- three act on the ket.
  let V (p i j) :=
    -H.capped none (i + j) * H.modes 3 p * (H.modes 0 i * H.modes 1 j * H.modes 2 (-p - i - j))
  have cubic : ∑ q, H.capped none q * C.interference C.Ψ H q =
      ∑ p, ⟪C.cubic 3 (-p) (C.slope 3 p), C.cubic 3 (-p) (V p)⟫.re := by
    simp only [← a_Ψ_eq_cubic, interference, wave, C.pair_apply 2]
    --> ⊢ ∑ x, H.capped none x * ⟪C.Ψ, ∑ k, ↑(H.modes 2 k * H.modes (2 + 1) (-x - k)) • (star (C.a (2, k))) ((star (C.a (2 + 1, -x - k))) ((C.pair 0 (0 + 1) x fun k => H.modes 0 k * H.modes (0 + 1) (x - k)) C.Ψ))⟫.re = ∑ x, ⟪(C.a (3, x)) C.Ψ, C.cubic 3 (-x) (V x)⟫.re
    simp only [Ansatz.cubic, pair_apply, map_sum, map_smul, inner_sum, inner_smul_right,
      Complex.re_sum, Complex.re_ofReal_mul, mul_sum, ← (inner_star_apply (C.a _) C.Ψ _).2]
    --> ⊢ ∑ x, ∑ x_1, ∑ i, H.capped none x * (H.modes 2 x_1 * H.modes (2 + 1) (-x - x_1) * (H.modes 0 i * H.modes (0 + 1) (x - i) * ⟪C.Ψ, (star (C.a (2, x_1))) ((star (C.a (2 + 1, -x - x_1))) ((star (C.a (0, i))) ((star (C.a (0 + 1, x - i))) C.Ψ)))⟫.re)) = ∑ x, ∑ x_1, ∑ x_2, V x x_1 x_2 * ⟪C.Ψ, (star (C.a (3, x))) ((star (C.a (3 + 1, x_1))) ((star (C.a (3 + 2, x_2))) ((star (C.a (3 + 3, -x - x_1 - x_2))) C.Ψ)))⟫.re
    rw [sort]
    --> ⊢ ∑ p, ∑ i, ∑ j, H.capped none (i + j) * (H.modes 2 (-p - i - j) * H.modes (2 + 1) (-(i + j) - (-p - i - j)) * (H.modes 0 i * H.modes (0 + 1) (i + j - i) * ⟪C.Ψ, (star (C.a (2, -p - i - j))) ((star (C.a (2 + 1, -(i + j) - (-p - i - j)))) ((star (C.a (0, i))) ((star (C.a (0 + 1, i + j - i))) C.Ψ)))⟫.re)) = …
    congr! 3 with p _ i _ j
    --> p : G;  a✝² : p ∈ univ;  i : G;  a✝¹ : i ∈ univ;  j : G;  a✝ : j ∈ univ
    --> ⊢ … = V p i j * ⟪C.Ψ, (star (C.a (3, p))) ((star (C.a (3 + 1, i))) ((star (C.a (3 + 2, j))) ((star (C.a (3 + 3, -p - i - j))) C.Ψ)))⟫.re
    simp only [cancel, Fin.reduceAdd, add_sub_cancel_left, C.car.star_anticomm (2, _), map_neg,
      neg_neg, inner_neg_right, Complex.neg_re, V]
    --> ⊢ H.capped none (i + j) * (H.modes 2 (-p - i - j) * H.modes 3 p * (H.modes 0 i * H.modes 1 j * -⟪C.Ψ, (star (C.a (3, p))) ((star (C.a (0, i))) ((star (C.a (1, j))) ((star (C.a (2, -p - i - j))) C.Ψ)))⟫.re)) = -H.capped none (i + j) * H.modes 3 p * (H.modes 0 i * H.modes 1 j * H.modes 2 (-p - i - j)) * ⟪C.Ψ, (star (C.a (3, p))) ((star (C.a (0, i))) ((star (C.a (1, j))) ((star (C.a (2, -p - i - j))) C.Ψ)))⟫.re
    ring
  -- The overlap and the norm in the sea.
  have both (f : Fin 4 → G → ℝ) (v : G → ℝ) :
      perVolume C.τ (fun q => v q *
          (convolve (perVolume C.τ) (f 0) (f 1) q * convolve (perVolume C.τ) (f 2) (f 3) (-q))) =
        C.τ ^ 3 * ∑ p, ∑ i, ∑ j, v (i + j) * f 3 p * (f 0 i * f 1 j * f 2 (-p - i - j)) := by
    simp only [convolve, perVolume, mul_sum, sum_mul]
    --> ⊢ ∑ x, ∑ x_1, ∑ i, C.τ * (v x * (C.τ * (f 0 i * f 1 (x - i)) * (C.τ * (f 2 x_1 * f 3 (-x - x_1))))) = ∑ x, ∑ x_1, ∑ i, C.τ ^ 3 * (v (x_1 + i) * f 3 x * (f 0 x_1 * f 1 i * f 2 (-x - x_1 - i)))
    rw [sort]
    --> ⊢ ∑ p, ∑ i, ∑ j, C.τ * (v (i + j) * (C.τ * (f 0 i * f 1 (i + j - i)) * (C.τ * (f 2 (-p - i - j) * f 3 (-(i + j) - (-p - i - j)))))) = …
    congr! 3
    --> x✝² : G;  a✝² : x✝² ∈ univ;  x✝¹ : G;  a✝¹ : x✝¹ ∈ univ;  x✝ : G;  a✝ : x✝ ∈ univ
    --> ⊢ C.τ * (v (x✝¹ + x✝) * (C.τ * (f 0 x✝¹ * f 1 (x✝¹ + x✝ - x✝¹)) * (C.τ * (f 2 (-x✝² - x✝¹ - x✝) * f 3 (-(x✝¹ + x✝) - (-x✝² - x✝¹ - x✝)))))) = C.τ ^ 3 * (v (x✝¹ + x✝) * f 3 x✝² * (f 0 x✝¹ * f 1 x✝ * f 2 (-x✝² - x✝¹ - x✝)))
    rw [cancel, add_sub_cancel_left]
    --> ⊢ C.τ * (v (x✝¹ + x✝) * (C.τ * (f 0 x✝¹ * f 1 x✝) * (C.τ * (f 2 (-x✝² - x✝¹ - x✝) * f 3 x✝²)))) = …
    ring
  have each (p i j) : C.slope 3 p i j * V p i j =
        -C.τ * (H.capped none (i + j) * C.w 3 p * (C.w 0 i * C.w 1 j * C.w 2 (-p - i - j))) ∧
      V p i j ^ 2 = H.capped none (i + j) ^ 2 * H.modes 3 p *
        (H.modes 0 i * H.modes 1 j * H.modes 2 (-p - i - j)) := by
    simp only [slope, V, Fin.reduceAdd, show speciesSign 3 = -1 by norm_num [speciesSign]]
    --> ⊢ -C.τ * -1 * C.w 3 p * (C.w 0 i * (C.w 1 j * C.w 2 (-p - i - j))) * (-H.capped none (i + j) * H.modes 3 p * …) = -C.τ * (H.capped none (i + j) * C.w 3 p * (C.w 0 i * C.w 1 j * C.w 2 (-p - i - j))) ∧ (-H.capped none (i + j) * H.modes 3 p * (H.modes 0 i * H.modes 1 j * H.modes 2 (-p - i - j))) ^ 2 = H.capped none (i + j) ^ 2 * H.modes 3 p * (H.modes 0 i * H.modes 1 j * H.modes 2 (-p - i - j))
    obtain a | a := S.modes 3 p; /-> a : H.modes 3 p = 0 ∧ C.w 3 p = 0 -/ · simp [a]
    --> a : H.modes 3 p = 1 ∧ 0 ≤ C.w 3 p
    obtain b | b := S.modes 0 i; /-> b : H.modes 0 i = 0 ∧ C.w 0 i = 0 -/ · simp [b]
    --> b : H.modes 0 i = 1 ∧ 0 ≤ C.w 0 i
    obtain c | c := S.modes 1 j; /-> c : H.modes 1 j = 0 ∧ C.w 1 j = 0 -/ · simp [c]
    --> c : H.modes 1 j = 1 ∧ 0 ≤ C.w 1 j
    obtain d | d := S.modes 2 (-p - i - j) <;> simp [a, b, c, d]
    --> d : H.modes 2 (-p - i - j) = 1 ∧ 0 ≤ C.w 2 (-p - i - j)
    --> ⊢ C.τ * C.w 3 p * … * H.capped none (i + j) = C.τ * …
    ring
  -- We bound the inner product at each momentum `p`, and add up.
  have le := sum_le_sum (s := univ) fun p _ =>
    h.re_inner_cubic_le 3 (-p) (C.slope 3 p) (V p) (K.balance * C.τ)
  --> le : ∑ i, 4 * (K.balance * C.τ) * ⟪C.cubic 3 (-i) (C.slope 3 i), C.cubic 3 (-i) (V i)⟫.re ≤ ∑ i, (2 * (K.balance * C.τ) * (K.upper 3 + K.lower 3) * ∑ i_1, ∑ j, C.slope 3 i i_1 j * V i i_1 j + (K.upper 3 - K.lower 3) * (∑ i_1, ∑ j, C.slope 3 i i_1 j ^ 2 + (K.balance * C.τ) ^ 2 * ∑ i_1, ∑ j, V i i_1 j ^ 2))
  simp only [each, sum_slope_sq, sum_add_distrib, ← mul_sum _ _ (_ * _), ← mul_sum _ _ (-C.τ),
    ← mul_sum _ _ (_ - _), ← mul_sum _ _ (_ ^ 2), ← cubic] at le
  --> le : 4 * (K.balance * C.τ) * ∑ q, H.capped none q * C.interference C.Ψ H.toHamiltonian q ≤ … * (-C.τ * ∑ i, ∑ i_1, ∑ i_2, H.capped none (i_1 + i_2) * C.w 3 i * (C.w 0 i_1 * C.w 1 i_2 * C.w 2 (-i - i_1 - i_2))) + (K.upper 3 - K.lower 3) * (∑ x, bare (perVolume C.τ) C.w 3 x + (K.balance * C.τ) ^ 2 * ∑ i, ∑ x, ∑ x_1, H.capped none (x + x_1) ^ 2 * H.modes 3 i * (H.modes 0 x * H.modes 1 x_1 * H.modes 2 (-i - x - x_1)))
  obtain ⟨_, _⟩ := And.intro C.τ_pos S.balance
  --> left✝ : 0 < C.τ;  right✝ : 0 < K.balance
  rw [Gas.gain, both, both H.modes, perVolume]
  --> ⊢ … ≤ -((K.upper 3 + K.lower 3) * (C.τ ^ 3 * ∑ p, ∑ i, ∑ j, H.capped none (i + j) * C.w 3 p * (C.w 0 i * C.w 1 j * C.w 2 (-p - i - j))) - (K.upper 3 - K.lower 3) / 2 * ((C.τ * ∑ k, bare (perVolume C.τ) C.w 3 k) / K.balance + K.balance * (C.τ ^ 3 * ∑ p, ∑ i, ∑ j, H.capped none (i + j) ^ 2 * H.modes 3 p * (H.modes 0 i * H.modes 1 j * H.modes 2 (-p - i - j)))))
  linear_combination (norm := exact le_of_eq (by field)) C.τ / (2 * K.balance) * le

/-- **The charges of the quasiparticles** fluctuate nearly as at second order. -/
theorem scattering_le :
    C.τ ^ 2 * ∑ q, H.potential q * variance C.Ψ (∑ s, (speciesSign s : ℂ) • C.scatter H s q C.Ψ) ≤
      K.upper 0 / K.leastCurvature 0 * (2 * H.charges (perVolume C.τ) K C.w) := by
  let Z (f : Fin 4 → G → ℝ) (q k i j) := f 0 k * (f 1 i * (f 2 j * f 3 (q - k - i - j)))
  -- An annihilator acts on the state as three creators do. So scattering gives a quartic
  -- excitation.
  have e (q) : ∑ s, (speciesSign s : ℂ) • C.scatter H s q C.Ψ =
      C.quartic q fun k i j => ∑ s, speciesSign s * (-C.τ * Z (H.pushed C.w s q) q k i j) := by
    simp only [scatter_apply, a_Ψ, C.sum_star_X _ _ _ S.1]
    --> ⊢ ∑ x, ↑(speciesSign x) • -↑C.τ • (C.quartet (H.pushed C.w x q)) C.Ψ q = …
    simp only [quartet, LinearMap.comp_apply, C.create_apply 0, ← map_smul (star (C.a _)),
      smul_triple]
    --> ⊢ ∑ x, ↑(speciesSign x) • -↑C.τ • ∑ x_1, (star (C.a (0, x_1))) (C.cubic 0 (q - x_1) fun i j => H.pushed C.w x q 0 x_1 * (H.pushed C.w x q (0 + 1) i * (H.pushed C.w x q (0 + 2) j * H.pushed C.w x q (0 + 3) (q - x_1 - i - j)))) = …
    simp only [quartic, cubic, pair_apply, map_sum, map_smul, smul_sum, sum_smul, smul_smul, Z,
      zero_add, Complex.ofReal_sum, Complex.ofReal_mul, Complex.ofReal_neg,
      sum_comm (s := (univ : Finset (Fin 4)))]
  -- Its free weight is the sum of the ladders.
  have := (div_pos (h.upper_pos 0) (h.least 0)).le
  --> this : 0 ≤ K.upper 0 / K.leastCurvature 0
  grw [← S.sum_ladder_le C.τ_pos, sum_le_sum fun q _ =>
    mul_le_mul_of_nonneg_left ((congrArg _ (e q)).trans_le (h.variance_quartic_le ..)) (S.nonneg q)]
  --> ⊢ C.τ ^ 2 * ∑ i, H.potential i * (K.upper 0 / K.leastCurvature 0 * ∑ k, ∑ i_1, ∑ j, (∑ s, speciesSign s * (-C.τ * Z (H.pushed C.w s i) i k i_1 j)) ^ 2) ≤ K.upper 0 / K.leastCurvature 0 * ∑ s, ∑ r, speciesSign s * speciesSign r * Hamiltonian.ladder C.τ H.toHamiltonian C.w s r
  simp only [Hamiltonian.ladder, fourfold, convolve, perVolume, sq, mul_sum, sum_mul, Z,
    sum_comm (s := (univ : Finset (Fin 4))) (t := (univ : Finset G))]
  refine le_of_eq ?_
  congr! 6; /-> x✝⁵ : G;  a✝⁵ : x✝⁵ ∈ univ;  x✝⁴ : G;  a✝⁴ : x✝⁴ ∈ univ;  x✝³ : G;  a✝³ : x✝³ ∈ univ;  x✝² : G;  a✝² : x✝² ∈ univ;  x✝¹ : Fin 4;  a✝¹ : x✝¹ ∈ univ;  x✝ : Fin 4;  a✝ : x✝ ∈ univ  ⊢ (long) -/ ring

end Jellium.Doubles.Ansatz

end

end Jellium.Upper.Doubles.Fluctuations

section Jellium.Upper.Doubles.Energy

/-!
# The energy in a box

`Density.lean` has split the correlation energy into one-body terms and three kinds of fluctuation.
We bound the first with the occupations of `Excitations.lean`, and take the others from
`Fluctuations.lean`.

The bound on the gain needs a potential whose square is integrable. So we cap the potential there,
and count the rest of the interference as a loss.
-/

open Finset Jellium.Fock Jellium.Boxes
open scoped ComplexInnerProductSpace

noncomputable section

namespace Jellium.Doubles

variable {G E : Type*} [AddCommGroup G] [Fintype G] [DecidableEq G] [NormedAddCommGroup E]
  [InnerProductSpace ℂ E] [CompleteSpace E] [FiniteDimensional ℂ E] {C : Ansatz G E} {H : Gas G}
  {K : Constants}

namespace Ansatz

/-- **The energy per volume of the coupled-cluster state** is at most that of Hartree and Fock, plus
`correlation`. -/
theorem energy_le (S : H.Suits C.τ K C.w) (h : C.IsWeak K.toNorms) :
    C.excess C.Ψ H ≤ H.correlation (perVolume C.τ) K C.w := by
  have pos := C.τ_pos
  --> pos : 0 < C.τ
  have singles : ∑ s, C.τ * ∑ k, C.occupation C.Ψ s k * H.level (perVolume C.τ) s k ≤
      H.singles (perVolume C.τ) K C.w := sum_le_sum fun s _ => by
    --> s : Fin 4;  x✝ : s ∈ univ
    --> ⊢ C.τ * ∑ k, C.occupation C.Ψ s k * Hamiltonian.level (perVolume C.τ) H.toHamiltonian s k ≤ (K.upper s * perVolume C.τ fun k => bare (perVolume C.τ) C.w s k * max (Hamiltonian.level (perVolume C.τ) H.toHamiltonian s k) 0) - K.lower s * perVolume C.τ fun k => bare (perVolume C.τ) C.w s k * max (-Hamiltonian.level (perVolume C.τ) H.toHamiltonian s k) 0
    simp only [perVolume, mul_sum, ← sum_sub_distrib]
    --> ⊢ ∑ i, C.τ * (C.occupation C.Ψ s i * Hamiltonian.level (perVolume C.τ) H.toHamiltonian s i) ≤ ∑ x, (K.upper s * (C.τ * (bare (perVolume C.τ) C.w s x * max (Hamiltonian.level (perVolume C.τ) H.toHamiltonian s x) 0)) - K.lower s * (C.τ * (bare (perVolume C.τ) C.w s x * max (-Hamiltonian.level (perVolume C.τ) H.toHamiltonian s x) 0)))
    gcongr 1 with k
    --> k : G;  a✝ : k ∈ univ
    --> ⊢ C.τ * (C.occupation C.Ψ s k * Hamiltonian.level (perVolume C.τ) H.toHamiltonian s k) ≤ K.upper s * (C.τ * (bare (perVolume C.τ) C.w s k * max (Hamiltonian.level (perVolume C.τ) H.toHamiltonian s k) 0)) - K.lower s * (C.τ * (bare (perVolume C.τ) C.w s k * max (-Hamiltonian.level (perVolume C.τ) H.toHamiltonian s k) 0))
    generalize H.level _ s k = e
    --> e : ℝ
    --> ⊢ C.τ * (C.occupation C.Ψ s k * e) ≤ K.upper s * (C.τ * (bare (perVolume C.τ) C.w s k * max e 0)) - K.lower s * (C.τ * (bare (perVolume C.τ) C.w s k * max (-e) 0))
    linear_combination C.τ * (max e 0 * h.occupation_le s k + max (-e) 0 * h.le_occupation s k -
      C.occupation C.Ψ s k * max_zero_sub_max_neg_zero_eq_self e)
  -- Above the ceiling, we bound the interference by Cauchy and Schwarz.
  have screening : C.τ ^ 2 *
        ∑ q, (H.potential q * (‖star (C.wave H 0 q) C.Ψ‖ ^ 2 + ‖star (C.wave H 2 (-q)) C.Ψ‖ ^ 2) +
          2 * ((H.potential q - H.capped none q) * C.interference C.Ψ H q)) ≤
      H.screening (perVolume C.τ) K C.w := by
    simp only [Gas.screening, perVolume, mul_sum, ← sum_add_distrib]
    gcongr 1 with q
    --> q : G;  a✝ : q ∈ univ
    --> ⊢ C.τ ^ 2 * … ≤ C.τ * (H.potential q * (Norms.waves (perVolume C.τ) K.toNorms C.w 0 q + Norms.waves (perVolume C.τ) K.toNorms C.w 2 (-q))) + C.τ * ((H.potential q - H.capped none q) * (Norms.waves (perVolume C.τ) K.toNorms C.w 0 q + Norms.waves (perVolume C.τ) K.toNorms C.w 2 (-q) + convolve (perVolume C.τ) (H.modes 0) (H.modes 1) q))
    have schwarz := mul_re_inner_le 1 (star (C.wave H 2 (-q)) C.Ψ) (C.wave H 0 q C.Ψ)
    --> schwarz : 2 * 1 * ⟪(star (C.wave H.toHamiltonian 2 (-q))) C.Ψ, (C.wave H.toHamiltonian 0 q) C.Ψ⟫.re ≤ ‖(star (C.wave H.toHamiltonian 2 (-q))) C.Ψ‖ ^ 2 + 1 ^ 2 * ‖(C.wave H.toHamiltonian 0 q) C.Ψ‖ ^ 2
    have free : ‖C.wave H 0 q C.Ψ‖ ^ 2 ≤
        ‖star (C.wave H 0 q) C.Ψ‖ ^ 2 + ∑ k, H.modes 0 k * H.modes 1 (q - k) := by
      rw [wave, C.norm_pair_sq _ _ C.norm_Ψ (by simp)]
      --> ⊢ ‖(star (C.pair 0 (0 + 1) q fun k => H.modes 0 k * H.modes (0 + 1) (q - k))) C.Ψ‖ ^ 2 + ∑ k, (H.modes 0 k * H.modes (0 + 1) (q - k)) ^ 2 * (1 - C.occupation C.Ψ 0 k - C.occupation C.Ψ (0 + 1) (q - k)) ≤ ‖(star (C.pair 0 (0 + 1) q fun k => H.modes 0 k * H.modes (0 + 1) (q - k))) C.Ψ‖ ^ 2 + …
      gcongr 2 with k
      --> k : G;  a✝ : k ∈ univ  ⊢ … ≤ H.modes 0 k * H.modes 1 (q - k)
      grw [occupation, occupation, ← sq_nonneg ‖_‖, ← sq_nonneg ‖_‖, sq, mul_mul_mul_comm]
      --> ⊢ H.modes 0 k * H.modes 0 k * (H.modes (0 + 1) (q - k) * H.modes (0 + 1) (q - k)) * (1 - 0 - 0) ≤ H.modes 0 k * H.modes 1 (q - k)
      simp [S.modes_mul]
    obtain ⟨_, _⟩ := And.intro (S.nonneg q) (sub_nonneg.2 (S.capped none q).1)
    --> left✝ : 0 ≤ H.potential q;  right✝ : 0 ≤ H.potential q - H.capped none q
    grw [← waves_le 0 q S h, ← waves_le 2 (-q) S h, convolve, perVolume, interference,
      ← (inner_star_apply ..).1]
    linear_combination C.τ ^ 2 * (H.potential q - H.capped none q) * (schwarz + free)
  linear_combination (norm := skip) singles + screening + interference_le S h +
    scattering_le S h / 2
  simp only [excess, Gas.correlation, mul_add, mul_sub, sub_mul, sum_add_distrib, sum_sub_distrib,
    mul_left_comm (H.potential _), ← mul_sum]
  linarith

end Ansatz

end Jellium.Doubles

end

end Jellium.Upper.Doubles.Energy

section Jellium.Upper.Doubles.Bound

/-!
# The coupled-cluster bound

We put the state on the Fermi seas of larger and larger boxes. The result,
`Trial.IsSound.not_isLowerBound`, holds for any cell and polarisation, and mentions no certificate.

The states need not converge. We only show that the bound of `Formula.lean` does, and that its
constants are valid in large boxes.
-/

open MeasureTheory Filter Finset Real Jellium.Math Jellium.Fock Jellium.Boxes
open scoped Topology Shortcuts

noncomputable section

namespace Jellium.Doubles

/-- A trial state for the infinite gas, with the constants of its estimates. -/
structure Trial extends Constants where
  /-- The Fermi momentum of each spin. -/
  fermi : Bool → ℝ
  /-- No electron is excited beyond this momentum. -/
  cutoff : ℝ
  /-- The amplitude of each species, where Pauli's principle allows it. -/
  form : Fin 4 → Space → ℝ

namespace Trial

variable (T : Trial) {G : Type*} [AddCommGroup G] (p : G → Space) (sea : Bool → G → ℝ)

/-- The Hamiltonian with the potential `v`. -/
def gasOn (v : G → ℝ) : Gas G :=
  ⟨hamiltonian (ballIndicator T.cutoff) p sea v,
    fun j k => min (v k) (min (coulombHat (p k)) (T.ceiling j))⟩

/-- The Hamiltonian of the infinite gas. -/
def gas : Gas Space := T.gasOn id (ballIndicator <| T.fermi ·) coulombHat

/-- The four orbitals in the infinite gas. -/
def orbital (s : Fin 4) (k : Space) : ℝ := T.gas.modes s k * T.form s k

/-- The constants are valid, and the state is weak enough. -/
structure IsSound : Prop extends T.Hold overMomenta T.orbital where
  fermi σ : 0 ≤ T.fermi σ
  form s k : 0 ≤ T.form s k ∧ T.form s k ^ 2 ≤ T.peak s
  continuous s : ∀ᵐ k, ContinuousAt (T.form s) k
  exchange s : overMomenta (fun k => T.gas.modes s k * T.gas.field overMomenta s k) < T.exchange s
  balance : 0 < T.balance

end Trial

variable {e : Fin 3 → Space} {m : ℕ} (he : 0 < cellVolume e)
include he

namespace Trial.IsSound

variable {T : Trial} (h : T.IsSound) {K : Bool → ℕ → Finset (Fin 3 → ℤ)}
  (hK : ∀ σ, FillsBall (fun m => torusMomentum e (m + 2)) (K σ) (T.fermi σ))

variable (T K e m) in
/-- The Hamiltonian of a box. -/
def box : Gas (Momentum m) := T.gasOn (vector e) (occupied <| K ·) (boxPotential e m)

include hK

/-- **The bound on the correlation energy converges.** -/
theorem tendsto_correlation {w : ∀ m, Fin 4 → Momentum m → ℝ} {w₀ : Fin 4 → Space → ℝ}
    (hw : ∀ s, TendsCompact e (w · s) (w₀ s)) :
    Tendsto (fun m => (box e m T K).correlation (perVolume (invVolume e m)) T.toConstants (w m))
      atTop (𝓝 (T.gas.correlation overMomenta T.toConstants w₀)) := by
  -- Each ingredient of the formula converges, since products and convolutions preserve that.
  have modes := tends_modes (tends_ball T.cutoff) hK
  --> modes : ∀ (s : Fin 4), TendsCompact e (fun x => (inBox e (ballIndicator T.cutoff) K x).modes s) ((inSpace (ballIndicator T.cutoff) T.fermi).modes s)
  have potential := tendsWeakly_boxPotential he
  --> potential : TendsWeakly e (boxPotential e) coulombHat
  have capped (j) := tends_capped he (T.ceiling j)
  --> capped : ∀ (j : Option (Fin 4)), Tends e (fun m k => min (boxPotential e m k) (min (coulombHat (vector e k)) (T.ceiling j))) fun x => min (coulombHat x) (min (coulombHat x) (T.ceiling j))
  have sum {F f} (h : TendsCompact e F f) := (h.sum he).2
  --> sum : ∀ {F : (m : ℕ) → Momentum m → ℝ} {f : Space → ℝ}, TendsCompact e F f → Tendsto (fun m => perVolume (invVolume e m) (F m)) atTop (𝓝 (overMomenta f))
  have pairs (s r) := (hw s).sq.convolve he (hw r).sq
  --> pairs : ∀ (s r : Fin 4), TendsCompact e (fun m => convolve (perVolume (invVolume e m)) (fun k => w m s k ^ 2) fun k => w m r k ^ 2) (convolve overMomenta (fun x => w₀ s x ^ 2) fun x => w₀ r x ^ 2)
  have both (s r) := (hw s).convolve he (hw r)
  --> both : ∀ (s r : Fin 4), TendsCompact e (fun m => convolve (perVolume (invVolume e m)) (w m s) (w m r)) (convolve overMomenta (w₀ s) (w₀ r))
  have free (s r) := (modes s).convolve he (modes r)
  --> free : ∀ (s r : Fin 4), TendsCompact e (fun m => convolve (perVolume (invVolume e m)) ((inBox e (ballIndicator T.cutoff) K m).modes s) ((inBox e (ballIndicator T.cutoff) K m).modes r)) (convolve overMomenta ((inSpace (ballIndicator T.cutoff) T.fermi).modes s) ((inSpace (ballIndicator T.cutoff) T.fermi).modes r))
  have bare := tends_bare he hw
  --> bare : ∀ (s : Fin 4), TendsCompact e (fun m => Doubles.bare (perVolume (invVolume e m)) (w m) s) (Doubles.bare overMomenta w₀ s)
  have field := tends_field he (tends_ball T.cutoff) hK
  --> field : ∀ (s : Fin 4), Tends e (fun m => Hamiltonian.field (perVolume (invVolume e m)) (inBox e (ballIndicator T.cutoff) K m) s) (Hamiltonian.field overMomenta (inSpace (ballIndicator T.cutoff) T.fermi) s)
  have above (j) := potential.sub ((capped j).weakly he)
  --> above : ∀ (j : Option (Fin 4)), TendsWeakly e (fun m k => boxPotential e m k - min (boxPotential e m k) (min (coulombHat (vector e k)) (T.ceiling j))) fun x => coulombHat x - min (coulombHat x) (min (coulombHat x) (T.ceiling j))
  have level := tends_level he (tends_ball T.cutoff) hK
  --> level : ∀ (s : Fin 4), Tends e (fun m => Hamiltonian.level (perVolume (invVolume e m)) (inBox e (ballIndicator T.cutoff) K m) s) (Hamiltonian.level overMomenta (inSpace (ballIndicator T.cutoff) T.fermi) s)
  have waves (s) : TendsCompact e (fun m => T.waves (perVolume (invVolume e m)) (w m) s)
      (T.waves overMomenta w₀ s) :=
    ((both ..).sq.mul (pairs ..).reverse.1).map
      (((bare _).convolve he (hw _).sq).map ((bare _).convolve he (hw _).sq) (_ * · + _ * ·))
      fun a b => (2 * a + _ * b) / _
  replace waves := (waves 0).map (waves 2).reverse (· + ·)
  --> waves : TendsCompact e (fun m k => Norms.waves (perVolume (invVolume e m)) T.toNorms (w m) 0 k + Norms.waves (perVolume (invVolume e m)) T.toNorms (w m) 2 (-k)) fun x => Norms.waves overMomenta T.toNorms w₀ 0 x + Norms.waves overMomenta T.toNorms w₀ 2 (-x)
  have attraction (s r) := (sum ((pairs (s + 2) (r + 2)).reverse.mul
    (((hw s).mul (field s)).convolve he (hw r)).sq.1)).div_const (T.exchange s)
  -- The four terms, in their order.
  refine .sub (.add (.add (tendsto_finsetSum _ fun s _ => ?_) ?_) (.const_mul _ ?_)) ?_
  --> s : Fin 4;  x✝ : s ∈ univ  ⊢ (long)
  · exact ((sum ((bare s).mul ((level s).map (level s) fun a _ => max a 0))).const_mul _).sub
      ((sum ((bare s).mul ((level s).map (level s) fun a _ => max (-a) 0))).const_mul _)
  --> ⊢ Tendsto (fun m => Gas.screening (perVolume (invVolume e m)) (box e m T K) T.toConstants (w m)) atTop (𝓝 (Gas.screening overMomenta T.gas T.toConstants w₀))
  · exact (potential waves).2.add (above _ (waves.map (free ..) (· + ·))).2
  --> ⊢ Tendsto (fun m => Gas.charges (perVolume (invVolume e m)) (box e m T K) T.toConstants (w m)) atTop (𝓝 (Gas.charges overMomenta T.gas T.toConstants w₀))
  · exact ((tendsto_finsetSum _ fun s _ => (sum ((bare s).mul (field s))).add
      ((sum ((bare s).mul (.of_forall he ((above _).convolve he (modes s))))).add
        ((sum ((pairs ..).reverse.mul (both ..).sq.1)).const_mul _))).div_const 2).sub
      ((((attraction ..).add (attraction ..)).add (attraction ..)).add (attraction ..))
  --> ⊢ Tendsto (fun m => Gas.gain (perVolume (invVolume e m)) (box e m T K) T.toConstants (w m)) atTop (𝓝 (Gas.gain overMomenta T.gas T.toConstants w₀))
  · exact (((capped _).weakly he ((both ..).mul (both ..).reverse.1)).2.const_mul _).sub
      ((((sum (bare 3)).div_const _).add
        ((((capped none).map (capped none) fun a _ => a ^ 2).weakly he
          ((free ..).mul (free ..).reverse.1)).2.const_mul _)).const_mul _)

include h

omit he in
theorem tends_orbital (s) :
    TendsCompact e (fun m k => (box e m T K).modes s k * T.form s (vector e k)) (T.orbital s) :=
  (tends_modes (tends_ball T.cutoff) hK s).mul
    (tends_sample (h.continuous s) fun _ => ⟨_, fun k _ => abs_le_sqrt (h.form s k).2⟩)

/-- All the hypotheses of the estimates hold in large boxes. -/
theorem eventually_hasExcess :
    ∀ᶠ m in atTop, (box e m T K).HasExcess (invVolume e m)
      ((box e m T K).correlation (perVolume (invVolume e m)) T.toConstants
        fun s k => (box e m T K).modes s k * T.form s (vector e k)) := by
  obtain ⟨R, small⟩ := exists_ball (tends_ball T.cutoff) hK
  --> R : ℝ
  --> small : ∀ᶠ (m : ℕ) in atTop, ∀ (s : Fin 4) (k : Momentum m), (inBox e (ballIndicator T.cutoff) K m).modes s k ≠ 0 → ‖vector e k‖ ≤ R
  have square (s) := (h.tends_orbital hK s).sq
  --> square : ∀ (s : Fin 4), TendsCompact e (fun m k => ((box e m T K).modes s k * T.form s (vector e k)) ^ 2) fun x => T.orbital s x ^ 2
  choose D support using fun s r => ((square s).convolve he (square r)).2
  -- The bounds on the norms are strict in the infinite gas, so they hold in large boxes too.
  --> D : Fin 4 → Fin 4 → ℝ
  --> support : ∀ (s r : Fin 4), ∀ᶠ (m : ℕ) in atTop, ∀ (k : Momentum m), convolve (perVolume (invVolume e m)) (fun k => ((box e m T K).modes s k * T.form s (vector e k)) ^ 2) (fun k => ((box e m T K).modes r k * T.form r (vector e k)) ^ 2) k ≠ 0 → ‖vector e k‖ ≤ D s r
  have bubble (s r) := exists_eq_left.1 (exists_eventually_lt he (S := {T.bubble s r})
    (((square s).weakly he).convolve he (square r)) (fun x => ⟨_, rfl, h.bubble s r x⟩) (D s r))
  --> bubble : ∀ (s r : Fin 4), ∀ᶠ (m : ℕ) in atTop, ∀ (k : Momentum m), ‖vector e k‖ ≤ D s r → convolve (perVolume (invVolume e m)) (fun k => ((box e m T K).modes s k * T.form s (vector e k)) ^ 2) (fun k => ((box e m T K).modes r k * T.form r (vector e k)) ^ 2) k < T.bubble s r
  have mass (s) := ((square s).sum he).2.eventually_lt_const (h.mass s)
  --> mass : ∀ (s : Fin 4), ∀ᶠ (a : ℕ) in atTop, (perVolume (invVolume e a) fun k => ((box e a T K).modes s k * T.form s (vector e k)) ^ 2) < T.mass s
  have exchange (s) := (((tends_modes (tends_ball T.cutoff) hK s).mul
    (tends_field he (tends_ball T.cutoff) hK s)).sum he).2.eventually_lt_const (h.exchange s)
  --> exchange : ∀ (s : Fin 4), ∀ᶠ (a : ℕ) in atTop, (perVolume (invVolume e a) fun k => (inBox e (ballIndicator T.cutoff) K a).modes s k * Hamiltonian.field (perVolume (invVolume e a)) (inBox e (ballIndicator T.cutoff) K a) s k) < T.exchange s
  simp only [← eventually_all] at support bubble mass exchange
  --> support : ∀ᶠ (x : ℕ) in atTop, ∀ (i i_1 : Fin 4) (k : Momentum x), convolve (perVolume (invVolume e x)) (fun k => ((box e x T K).modes i k * T.form i (vector e k)) ^ 2) (fun k => ((box e x T K).modes i_1 k * T.form i_1 (vector e k)) ^ 2) k ≠ 0 → ‖vector e k‖ ≤ D i i_1
  --> bubble : ∀ᶠ (x : ℕ) in atTop, ∀ (i i_1 : Fin 4) (k : Momentum x), ‖vector e k‖ ≤ D i i_1 → convolve (perVolume (invVolume e x)) (fun k => ((box e x T K).modes i k * T.form i (vector e k)) ^ 2) (fun k => ((box e x T K).modes i_1 k * T.form i_1 (vector e k)) ^ 2) k < T.bubble i i_1
  --> mass : ∀ᶠ (x : ℕ) in atTop, ∀ (i : Fin 4), (perVolume (invVolume e x) fun k => ((box e x T K).modes i k * T.form i (vector e k)) ^ 2) < T.mass i
  --> exchange : ∀ᶠ (x : ℕ) in atTop, ∀ (i : Fin 4), (perVolume (invVolume e x) fun k => (inBox e (ballIndicator T.cutoff) K x).modes i k * Hamiltonian.field (perVolume (invVolume e x)) (inBox e (ballIndicator T.cutoff) K x) i k) < T.exchange i
  filter_upwards [small, support, bubble, mass, exchange, element_boxPotential he R]
    with m small support bubble mass exchange element
  --> m : ℕ
  --> small : ∀ (s : Fin 4) (k : Momentum m), (inBox e (ballIndicator T.cutoff) K m).modes s k ≠ 0 → ‖vector e k‖ ≤ R
  --> support : ∀ (i i_1 : Fin 4) (k : Momentum m), convolve (perVolume (invVolume e m)) (fun k => ((box e m T K).modes i k * T.form i (vector e k)) ^ 2) (fun k => ((box e m T K).modes i_1 k * T.form i_1 (vector e k)) ^ 2) k ≠ 0 → ‖vector e k‖ ≤ D i i_1
  --> bubble : ∀ (i i_1 : Fin 4) (k : Momentum m), ‖vector e k‖ ≤ D i i_1 → convolve (perVolume (invVolume e m)) (fun k => ((box e m T K).modes i k * T.form i (vector e k)) ^ 2) (fun k => ((box e m T K).modes i_1 k * T.form i_1 (vector e k)) ^ 2) k < T.bubble i i_1
  --> mass : ∀ (i : Fin 4), (perVolume (invVolume e m) fun k => ((box e m T K).modes i k * T.form i (vector e k)) ^ 2) < T.mass i
  --> exchange : ∀ (i : Fin 4), (perVolume (invVolume e m) fun k => (inBox e (ballIndicator T.cutoff) K m).modes i k * Hamiltonian.field (perVolume (invVolume e m)) (inBox e (ballIndicator T.cutoff) K m) i k) < T.exchange i
  --> element : ∀ (f : Momentum m → ℝ), (∀ (k : Momentum m), f k ≠ 0 → ‖vector e k‖ ≤ R) → Boxes.element (invVolume e m) f f (boxPotential e m) = ∫ (r : Space), ‖invVolume e m • ∑ k, f k • torusWave e (m + 2) (unwrap k) r‖ ^ 2 / ‖r‖ * damping e m r
  have S : (box e m T K).Allows fun s k => (box e m T K).modes s k * T.form s (vector e k) :=
    allows_inBox he (by grind [ballIndicator]) fun s k => (h.form s _).1
  -- What remains holds in every box.
  refine ⟨_, invVolume_pos he, S, fun n P => ⟨_, Ansatz.reaches_Ψ, Ansatz.norm_Ψ _,
    Ansatz.energy_le
      ⟨S, fun s f hf => (integral_nonneg fun _ => damped_nonneg he ..).trans
          (element f fun k ne => small s k (left_ne_zero_of_mul ((hf k).trans_ne ne))).ge,
        by simp [box, gasOn, hamiltonian, boxPotential, coulombHat], exchange, h.balance⟩
      ⟨fun s k => ?_, mass, fun s r q => ?_, h.least⟩⟩⟩
  --> n : ℕ;  P : Quasiparticles (Momentum m) (EuclideanSpace ℂ (Finset (Fin n)));  s : Fin 4
  --> k : Momentum m
  --> ⊢ { toQuasiparticles := P, w := …, τ := invVolume e m, τ_pos := ⋯ }.w s k ^ 2 ≤ T.peak s
  · grw [← (h.form s (vector e k)).2]
    --> ⊢ … ≤ T.form s (vector e k) ^ 2
    obtain b | b := S.modes s k <;> simp [b.1, sq_nonneg]
  --> n : ℕ;  P : Quasiparticles (Momentum m) (EuclideanSpace ℂ (Finset (Fin n)));  s r : Fin 4
  --> q : Momentum m
  --> ⊢ convolve (perVolume { toQuasiparticles := P, w := …, τ := invVolume e m, τ_pos := ⋯ }.τ) (fun x => { toQuasiparticles := P, w := fun s k => (box e m T K).modes s k * T.form s (vector e k), τ := invVolume e m, τ_pos := ⋯ }.w s x ^ 2) (fun x => { toQuasiparticles := P, w := fun s k => (box e m T K).modes s k * T.form s (vector e k), τ := invVolume e m, τ_pos := ⋯ }.w r x ^ 2) q < T.bubble s r
  · exact (em _).elim (fun zero =>
        Eq.trans_lt zero ((h.bubble s r 0).trans_le' (by unfold convolve overMomenta; /-> ⊢ 0 ≤ ((2 * π) ^ 3)⁻¹ * ∫ (k : Space), (fun k => (fun x => T.orbital s x ^ 2) k * (fun x => T.orbital r x ^ 2) (0 - k)) k -/ positivity)))
      fun ne => bubble s r q (support s r q ne)

omit hK in
/-- **The coupled-cluster bound**, when `M σ n` of the `n ^ 3` electrons have spin `σ`. -/
theorem not_isLowerBound {M : Bool → ℕ → ℕ} {b : ℝ} (hM : ∀ᶠ n in atTop, ∑ σ, M σ n = n ^ 3)
    (hρ : ∀ σ, Tendsto (fun n => M σ n / (n ^ 3 * cellVolume e)) atTop
      (𝓝 (T.fermi σ ^ 3 / (6 * π ^ 2))))
    (hb : cellVolume e * (∑ σ, (T.fermi σ ^ 5 / (20 * π ^ 2) - T.fermi σ ^ 4 / (8 * π ^ 3)) +
      T.gas.correlation overMomenta T.toConstants T.orbital) < b) :
    ¬IsLowerBound e (M true) b :=
  not_isLowerBound_of_excess he (tends_ball T.cutoff) h.fermi hM hρ hb fun _ hK =>
    ⟨_, tendsto_correlation he hK (h.tends_orbital hK), h.eventually_hasExcess he hK⟩

end Trial.IsSound

end Jellium.Doubles

end

end Jellium.Upper.Doubles.Bound

/-!
----------------------------------------------------------------------------------------------------
# Chapter 8. The upper bound from coupled cluster

`Doubles.Checks.not_isLowerBound` encloses those convolutions between radial step functions.

* `HartreeFock.Densities`: The Fermi momenta of the checker
* `Doubles.Main`: The value of the coupled-cluster bound
-/

section Jellium.Upper.HartreeFock.Densities

/-!
# The Fermi momenta of the checker

The general upper bounds take a Fermi momentum `k` for each spin, and ask that the density of that
spin tend to `k ^ 3 / (6 π ^ 2)`. Here we verify that for the checker's formula.
-/

open Numerics Filter Topology Real

namespace Jellium.HartreeFock

/-- The checker's Fermi momentum has the density of a fraction `x` of the electrons. -/
theorem tendsto_density (hv : 0 < cell_volume) {M : ℕ → ℕ} {x : ℝ}
    (h : Tendsto (fun n => (M n : ℝ) / n ^ 3) atTop (𝓝 x)) :
    Tendsto (fun n => M n / (n ^ 3 * cell_volume)) atTop (𝓝 (up_momentum x ^ 3 / (6 * π ^ 2))) := …  -- left out, as it's much like another proof

/-- The checker's Fermi momenta have the densities of both spins, where `true` stands for up. -/
theorem tendsto_densities (hv : 0 < cell_volume) {up : ℕ → ℕ} (hle : ∀ n, up n ≤ n ^ 3)
    (hup : Tendsto (fun n => (up n : ℝ) / n ^ 3) atTop (𝓝 spin_fraction)) :
    ∀ s, Tendsto (fun n => (bif s then up n else n ^ 3 - up n : ℕ) / (n ^ 3 * cell_volume)) atTop
      (𝓝 (up_momentum (bif s then spin_fraction else 1 - spin_fraction) ^ 3 / (6 * π ^ 2))) := …  -- left out, as it's much like another proof

end Jellium.HartreeFock

end Jellium.Upper.HartreeFock.Densities

section Jellium.Upper.Doubles.Main

/-!
# The value of the coupled-cluster bound

Every table of the checker encloses one function of `Formula.lean`. So the proofs only combine the
rules of `Boxes/Enclosure.lean`, in the order in which that formula combines its functions. The
result is `Checks.not_isLowerBound`.
-/

open MeasureTheory Filter Finset Real Numerics Jellium.Math Jellium.Boxes
open scoped Shortcuts Topology

noncomputable section

namespace Jellium.Doubles

/-- What numerics.py asserts for the upper bound. -/
structure Checks : Prop where
  scales : 0 < cell_volume ∧ 0 < up_step ∧ 0 < up_balance ∧ ∀ j < 5, 0 ≤ up_ceiling j
  /-- The cutoff lies beyond the Fermi surfaces, and the amplitudes lie below their peaks. -/
  form : ∀ s < 4, up_fermi s ≤ up_layers * up_step ∧
    ∀ i < up_layers, 0 ≤ up_form s i ∧ up_form s i ^ 2 ≤ up_peak s
  /-- The curvatures are positive, and the other constants have the signs that the enclosures
  need. -/
  signs : ∀ s < 4, 0 < up_least s ∧ 0 ≤ up_lower s ∧ up_lower s ≤ up_upper s ∧ 0 ≤ up_peak s ∧
    0 ≤ up_mass s ∧ 0 ≤ up_exchange s ∧ ∀ r < 4, 0 < up_bubble s r
  /-- The constants bound the masses, the exchange integrals and the bubbles. -/
  norms : ∀ s < 4, ∑ i ∈ range up_layers, up_volume i * up_mode 2 s 1 i < up_mass s ∧
    ∑ i ∈ range up_layers, up_volume i * (up_mode 0 s 1 i * up_field s 1 i) < up_exchange s ∧
    ∀ r < 4, ∀ k < up_reach, up_weight s r 1 k < up_bubble s r
  lt_bound : cell_volume * (up_sea spin_fraction + up_sea (1 - spin_fraction) + up_correlation) <
    upper_bound

/-- The trial state of the certificate. -/
def chosen : Trial where
  peak s := up_peak s
  mass s := up_mass s
  bubble s r := up_bubble s r
  balance := up_balance
  ceiling j := up_ceiling (j.elim 4 (↑))
  exchange s := up_exchange s
  fermi σ := up_momentum (bif σ then spin_fraction else 1 - spin_fraction)
  cutoff := up_layers * up_step
  form s k := if layer k < up_layers then up_form s (layer k) else 0

/-- The checker finds the mean over a sphere as a difference of partial sums. -/
theorem sphereMean_mode (p s side k i : ℕ) :
    sphereMean (widened (up_mode p s) side) k i = up_sphere p s side k i := by
  have disc (j) :
      up_disc j p s side = ∑ l ∈ range j, (2 * l + 1) * widened (up_mode p s) side l := by
    induction j <;> rw [up_disc] <;> simp [*, sum_range_succ, widened]
  rw [up_sphere, disc, disc, sphereMean, sum_Ico_eq_sub _ (by omega)]

namespace Checks

variable (H : Checks) (s r : Fin 4) {f g : Space → ℝ} {F : ℕ → ℕ → ℝ} {n p t : ℕ}
include H

theorem step_pos : 0 < up_step := H.scales.2.1

theorem peak_nonneg : 0 ≤ up_peak s := by simp [H.signs s s.2]

theorem mass_nonneg : 0 ≤ up_mass s := by simp [H.signs s s.2]

theorem exchange_nonneg : 0 ≤ up_exchange s := by simp [H.signs s s.2]

theorem bubble_pos (r : Fin 4) : 0 < up_bubble s r := by simp [H.signs s s.2]

theorem upper_nonneg : 0 ≤ up_upper s := (H.signs s s.2).2.1.trans (H.signs s s.2).2.2.1

theorem ceiling_nonneg (j) : 0 ≤ chosen.ceiling j := H.scales.2.2.2 _ (by cases j <;> grind)

/-- A power of the amplitude, on the modes of a species. -/
theorem power (p : ℕ) :
    EnclosesUpTo up_layers (fun k => chosen.gas.modes s k * chosen.form s k ^ p) (up_mode p s) := by
  have modes (k) : chosen.gas.modes s k =
      if layer k < up_layers then
        if s.1 % 2 = 0 then 1 - ballIndicator (up_fermi s) k else ballIndicator (up_fermi s) k
      else 0 := by
    have := (H.form s s.2).1
    --> this : up_fermi ↑s ≤ ↑up_layers * up_step
    simp only [Trial.gas, Trial.gasOn, hamiltonian, chosen, ballIndicator, layer_lt H.step_pos,
      norm_neg, id, Bool.cond_decide, ← up_fermi.eq_1]
    --> ⊢ (if ↑s % 2 = 0 then (if ‖k‖ < ↑up_layers * up_step then 1 else 0) * (1 - if ‖k‖ < up_fermi ↑s then 1 else 0) else if ‖k‖ < up_fermi ↑s then 1 else 0) = if ‖k‖ < ↑up_layers * up_step then if ↑s % 2 = 0 then 1 - if ‖k‖ < up_fermi ↑s then 1 else 0 else if ‖k‖ < up_fermi ↑s then 1 else 0 else 0
    grind
  simp only [modes]
  --> ⊢ EnclosesUpTo up_layers (fun k => (if layer k < up_layers then if ↑s % 2 = 0 then 1 - ballIndicator (up_fermi ↑s) k else ballIndicator (up_fermi ↑s) k else 0) * chosen.form s k ^ p) (up_mode p ↑s)
  refine ⟨⟨?_, fun k => ?_⟩, fun k h => by simp [h.not_gt]⟩
  --> ⊢ Measurable fun k => …
  · have ball := measurable_ballIndicator (up_fermi s)
    --> ball : Measurable (ballIndicator (up_fermi ↑s))
    have inside := measurable_layer (measurableSet_Iio (a := up_layers))
    --> inside : MeasurableSet (layer ⁻¹' Set.Iio up_layers)
    exact .mul (.ite inside (by split <;> fun_prop) measurable_const)
      (.pow_const (.ite inside (by fun_prop) measurable_const) p)
  --> k : Space
  --> ⊢ 0 ≤ up_mode p (↑s) 0 (layer k) ∧ up_mode p (↑s) 0 (layer k) ≤ … ∧ (if layer k < up_layers then if ↑s % 2 = 0 then 1 - ballIndicator (up_fermi ↑s) k else ballIndicator (up_fermi ↑s) k else 0) * chosen.form s k ^ p ≤ up_mode p (↑s) 1 (layer k)
  by_cases h : layer k < up_layers
  swap
  --> h : ¬layer k < up_layers
  simp [up_mode, h]
  --> h : layer k < up_layers
  obtain ⟨_, _⟩ := And.intro (pow_nonneg ((H.form s s.2).2 _ h).1 p) (layer_mem H.step_pos k)
  --> left✝ : 0 ≤ up_form (↑s) (layer k) ^ p
  --> right✝ : ↑(layer k) * up_step ≤ ‖k‖ ∧ ‖k‖ < (↑(layer k) + 1) * up_step
  simp only [up_mode, chosen, h, ite_true, up_inside, up_radius, ballIndicator]
  norm_num; grind

theorem modes : EnclosesUpTo up_layers (chosen.gas.modes s) (up_mode 0 s) := by
  simpa using H.power s 0

theorem orbital : EnclosesUpTo up_layers (chosen.orbital s) (up_mode 1 s) := by
  unfold Trial.orbital; /-> ⊢ EnclosesUpTo up_layers (fun k => chosen.gas.modes s k * chosen.form s k) (up_mode 1 ↑s) -/ simpa using H.power s 1

theorem square : EnclosesUpTo up_layers (chosen.orbital s · ^ 2) (up_mode 2 s) := by
  convert H.power s 2 using 2
  --> x✝ : Space  ⊢ chosen.orbital s x✝ ^ 2 = chosen.gas.modes s x✝ * chosen.form s x✝ ^ 2
  simp only [Trial.orbital, Trial.gas, Trial.gasOn, hamiltonian, ballIndicator]
  split_ifs <;> simp

/-- The convolution of an enclosed function with a power of an amplitude. -/
theorem convolve (hf : EnclosesUpTo n f F) (hg : EnclosesUpTo up_layers g (up_mode p t)) :
    EnclosesUpTo (n + up_layers) (convolve overMomenta f g)
      fun side k => ∑ i ∈ range n, up_volume i * (F side i * up_sphere p t side k i) := by
  simpa only [sphereMean_mode] using hf.convolve H.step_pos hg

/-- The exchange potential, for a fraction `f` of Coulomb's. -/
theorem screened (hf : Encloses f F) :
    Encloses (Boxes.convolve overMomenta (fun q => coulombHat q * f q) (chosen.gas.modes s))
      fun side k =>
        ∑ i ∈ range (k + 1 + up_layers), up_coulomb * (F side i * up_sphere 0 s side k i) := by
  simpa only [sphereMean_mode] using hasMasses_coulomb.convolve_all H.step_pos hf (H.modes s)

theorem field : Encloses (chosen.gas.field overMomenta s) (up_field s) := by
  have h := H.screened s .one
  --> h : Encloses (Boxes.convolve overMomenta (fun q => coulombHat q * 1) (chosen.gas.modes s)) fun side k => ∑ i ∈ range (k + 1 + up_layers), up_coulomb * (1 * up_sphere 0 (↑s) side k i)
  simp only [mul_one, one_mul] at h
  --> h : Encloses (Boxes.convolve overMomenta (fun q => coulombHat q) (chosen.gas.modes s)) fun side k => ∑ x ∈ range (k + 1 + up_layers), up_coulomb * up_sphere 0 (↑s) side k x
  exact h

theorem free :
    EnclosesUpTo up_reach (Boxes.convolve overMomenta (chosen.gas.modes s) (chosen.gas.modes r))
      (up_pair 0 s r) :=
  H.convolve (H.modes s) (H.modes r)

theorem both :
    EnclosesUpTo up_reach (Boxes.convolve overMomenta (chosen.orbital s) (chosen.orbital r))
      (up_pair 1 s r) :=
  H.convolve (H.orbital s) (H.orbital r)

theorem pairs : EnclosesUpTo up_reach (pairWeight overMomenta chosen.orbital s r) (up_weight s r) :=
  H.convolve (H.square s) (H.square r)

theorem bare : EnclosesUpTo up_layers (bare overMomenta chosen.orbital s) (up_bare s) :=
  (H.square s).mul (H.convolve (H.pairs (s + 2) (s + 3)) (H.square (s + 1))).1.reverse

/-- The hypotheses of the general theorem hold. -/
theorem isSound : chosen.IsSound := by
  have form (s k) : 0 ≤ chosen.form s k ∧ chosen.form s k ^ 2 ≤ up_peak s := by
    dsimp only [chosen]; split
    --> h✝ : layer k < up_layers  ⊢ 0 ≤ up_form (↑s) (layer k) ∧ up_form (↑s) (layer k) ^ 2 ≤ up_peak ↑s
    exacts [(H.form s s.2).2 _ ‹_›, by simp [H.peak_nonneg]]
  refine ⟨⟨fun s k => le_trans ?_ (form s k).2,
      fun s => ((H.square s).total H.step_pos).2.trans_lt (H.norms s s.2).1,
      fun s r q => ?_, fun s => (H.signs s s.2).1⟩,
    fun _ => by dsimp only [chosen, up_momentum]; positivity, form, fun s => ?_,
    fun s => (((H.modes s).mul (H.field s)).total H.step_pos).2.trans_lt (H.norms s s.2).2.1,
    H.scales.2.2.1⟩
  --> s : Fin 4;  k : Space  ⊢ chosen.orbital s k ^ 2 ≤ chosen.form s k ^ 2
  · simp only [Trial.orbital, Trial.gas, Trial.gasOn, hamiltonian, ballIndicator]
    --> ⊢ ((if ↑s % 2 = 0 then (if ‖id k‖ < chosen.cutoff then 1 else 0) * (1 - if ‖k‖ < chosen.fermi (decide (↑s < 2)) then 1 else 0) else if ‖-k‖ < chosen.fermi (decide (↑s < 2)) then 1 else 0) * chosen.form s k) ^ 2 ≤ chosen.form s k ^ 2
    split_ifs <;> simp [sq_nonneg]
  --> s r : Fin 4;  q : Space
  --> ⊢ Boxes.convolve overMomenta (fun x => chosen.orbital s x ^ 2) (fun x => chosen.orbital r x ^ 2) q < chosen.bubble s r
  · obtain h | h := lt_or_ge (layer q) up_reach
    --> h : layer q < up_reach
    exacts [((H.pairs s r).mem q).2.2.trans_lt ((H.norms s s.2).2.2 r r.2 _ h),
      ((H.pairs s r).2 q h).trans_lt (H.bubble_pos s r)]
  --> s : Fin 4  ⊢ ∀ᵐ (k : Space), ContinuousAt (chosen.form s) k
  · exact ae_continuousAt_layer H.step_pos fun i => if i < up_layers then up_form s i else 0

/-- The checker bounds the one-body energies. -/
theorem singles_le :
    chosen.gas.singles overMomenta chosen.toConstants chosen.orbital ≤ up_singles := by
  refine (sum_le_sum fun s _ => ?_).trans (sum_range _).ge
  --> s : Fin 4;  x✝ : s ∈ univ  ⊢ (long)
  have kinetic := (encloses_norm H.step_pos).sq.div_const two_pos.le
  --> kinetic : Encloses (fun x => ‖x‖ ^ 2 / 2) fun x1 x2 => up_radius x1 x2 ^ 2 / 2  ⊢ (long)
  have half := (H.field s).div_const two_pos.le
  --> half : Encloses (fun x => Hamiltonian.field overMomenta chosen.gas.toHamiltonian s x / 2) fun x1 x2 => up_field (↑s) x1 x2 / 2
  --> ⊢ (long)
  obtain ⟨f, g, hf, hg, e⟩ : ∃ f g, Encloses f (up_first s) ∧ Encloses g (up_second s) ∧
      ∀ k, chosen.gas.level overMomenta s k = f k - g k := by
    unfold up_first up_second Hamiltonian.level
    split
    --> h✝ : ↑s % 2 = 0
    --> ⊢ ∃ f g, (Encloses f fun side i => up_kinetic side i) ∧ (Encloses g fun side i => up_field (up_next (↑s) 1) side i + up_field (↑s) side i / 2) ∧ ∀ (k : Space), chosen.gas.kinetic k - (Hamiltonian.field overMomenta chosen.gas.toHamiltonian (s + 1) (-k) + Hamiltonian.field overMomenta chosen.gas.toHamiltonian s k / 2) = f k - g k
    exacts [⟨_, _, kinetic, (H.field (s + 1)).reverse.add half, fun _ => rfl⟩,
      ⟨_, _, half, kinetic, fun _ => rfl⟩]
  simp only [e, neg_sub]
  exact sub_le_sub (mul_le_mul_of_nonneg_left (((H.bare s).mul (hf.excess hg)).total H.step_pos).2
      (H.upper_nonneg s))
    (mul_le_mul_of_nonneg_left (((H.bare s).mul (hg.excess hf)).total H.step_pos).1
      (H.signs s s.2).2.1)

/-- The checker bounds the gain from below. -/
theorem le_gain : up_gain ≤ chosen.gas.gain overMomenta chosen.toConstants chosen.orbital := by
  obtain ⟨-, pos, balance, ceiling⟩ := H.scales
  --> pos : 0 < up_step;  balance : 0 < up_balance;  ceiling : ∀ j < 5, 0 ≤ up_ceiling j
  specialize ceiling 4 (by simp)
  --> ceiling : 0 ≤ up_ceiling 4
  have capped : Encloses (chosen.gas.capped none) up_capped := by
    refine ⟨hasMasses_coulomb.1.min (hasMasses_coulomb.1.min measurable_const), fun x => ?_⟩
    --> x : Space
    --> ⊢ 0 ≤ up_capped 0 (layer x) ∧ up_capped 0 (layer x) ≤ chosen.gas.capped none x ∧ chosen.gas.capped none x ≤ up_capped 1 (layer x)
    rw [show chosen.gas.capped none x = min (coulombHat x) (up_ceiling 4) from
      min_eq_right (min_le_left ..)]
    --> ⊢ 0 ≤ up_capped 0 (layer x) ∧ up_capped 0 (layer x) ≤ min (coulombHat x) (up_ceiling 4) ∧ min (coulombHat x) (up_ceiling 4) ≤ up_capped 1 (layer x)
    unfold up_capped
    --> ⊢ (0 ≤ if layer x = 0 then ↑0 * up_ceiling 4 else min (4 * π / up_radius (1 - 0) (layer x) ^ 2) (up_ceiling 4)) ∧ (if layer x = 0 then ↑0 * up_ceiling 4 else min (4 * π / up_radius (1 - 0) (layer x) ^ 2) (up_ceiling 4)) ≤ min (coulombHat x) (up_ceiling 4) ∧ min (coulombHat x) (up_ceiling 4) ≤ if layer x = 0 then ↑1 * up_ceiling 4 else min (4 * π / up_radius (1 - 1) (layer x) ^ 2) (up_ceiling 4)
    split
    --> h✝ : layer x = 0
    --> ⊢ 0 ≤ ↑0 * up_ceiling 4 ∧ ↑0 * up_ceiling 4 ≤ min (coulombHat x) (up_ceiling 4) ∧ min (coulombHat x) (up_ceiling 4) ≤ ↑1 * up_ceiling 4
    simp [ceiling, coulombHat_nonneg]
    --> h✝ : ¬layer x = 0
    --> ⊢ 0 ≤ … ∧ … ≤ min (coulombHat x) (up_ceiling 4) ∧ min (coulombHat x) (up_ceiling 4) ≤ …
    obtain ⟨-, low, high⟩ := (encloses_norm pos).2 x
    --> low : up_radius 0 (layer x) ≤ ‖x‖;  high : ‖x‖ ≤ up_radius 1 (layer x)
    have inner : 0 < up_radius 0 (layer x) := by unfold up_radius; /-> ⊢ 0 < (↑(layer x) + ↑0) * up_step -/ positivity
    have := inner.trans_le low
    --> this : 0 < ‖x‖
    unfold coulombHat
    --> ⊢ … ∧ … ≤ min (4 * π / ‖x‖ ^ 2) (up_ceiling 4) ∧ min (4 * π / ‖x‖ ^ 2) (up_ceiling 4) ≤ …
    exact ⟨by positivity, by gcongr, by gcongr⟩
  obtain ⟨-, low, le, -⟩ := H.signs 3 (by simp)
  --> low : 0 ≤ up_lower 3;  le : up_lower 3 ≤ up_upper 3
  exact sub_le_sub (mul_le_mul_of_nonneg_left
      ((capped.mul_upTo ((H.both 0 1).mul (H.both 2 3).1.reverse)).total pos).1 (by linarith))
    (mul_le_mul_of_nonneg_left
      (add_le_add (div_le_div_of_nonneg_right ((H.bare 3).total pos).2 balance.le)
        (mul_le_mul_of_nonneg_left
          ((capped.sq.mul_upTo ((H.free 0 1).mul (H.free 2 3).1.reverse)).total pos).2 balance.le))
      (div_nonneg (sub_nonneg.2 le) two_pos.le))

/-- The part of the potential above a ceiling is an enclosed fraction of Coulomb's. -/
theorem exists_above (j) :
    ∃ f, Encloses f (up_above (j.elim 4 (↑· : Fin 4 → ℕ))) ∧
      ∀ q, chosen.gas.potential q - chosen.gas.capped j q = coulombHat q * f q := by
  have pos := H.ceiling_nonneg j
  --> pos : 0 ≤ chosen.ceiling j
  refine ⟨_, .excess .one ((encloses_norm H.step_pos).sq.const_mul (c := chosen.ceiling j / (4 * π))
    (by positivity)), fun q => ?_⟩
  --> q : Space  ⊢ … = coulombHat q * max (1 - chosen.ceiling j / (4 * π) * ‖q‖ ^ 2) 0
  dsimp only [Trial.gas, Trial.gasOn, hamiltonian, id]
  --> ⊢ coulombHat q - min (coulombHat q) (min (coulombHat q) (chosen.ceiling j)) = …
  obtain rfl | ne := eq_or_ne q 0
  --> ⊢ coulombHat 0 - min (coulombHat 0) (min (coulombHat 0) (chosen.ceiling j)) = coulombHat 0 * max (1 - chosen.ceiling j / (4 * π) * ‖0‖ ^ 2) 0
  simp [coulombHat, pos]
  --> ne : q ≠ 0
  rw [mul_max_of_nonneg _ _ (coulombHat_nonneg q), mul_one_sub,
    show coulombHat q * (_ * _) = chosen.ceiling j by unfold coulombHat; /-> ⊢ 4 * π / ‖q‖ ^ 2 * (chosen.ceiling j / (4 * π) * ‖q‖ ^ 2) = chosen.ceiling j -/ field]
  --> ⊢ … = max (coulombHat q - chosen.ceiling j) (coulombHat q * 0)
  grind

/-- The checker bounds the energy of the density waves. -/
theorem screening_le :
    chosen.gas.screening overMomenta chosen.toConstants chosen.orbital ≤ up_screening := by
  have waves (s) :
      EnclosesUpTo up_reach (chosen.waves overMomenta chosen.orbital s) (up_waves s) := by
    have signs (s : Fin 4) := H.signs s s.2
    --> signs : ∀ (s : Fin 4), 0 < up_least ↑s ∧ 0 ≤ up_lower ↑s ∧ up_lower ↑s ≤ up_upper ↑s ∧ 0 ≤ up_peak ↑s ∧ 0 ≤ up_mass ↑s ∧ 0 ≤ up_exchange ↑s ∧ ∀ r < 4, 0 < up_bubble (↑s) r
    have blocked (s r) := H.convolve (H.bare s) (H.square r)
    --> blocked : ∀ (s r : Fin 4), EnclosesUpTo (up_layers + up_layers) (Boxes.convolve overMomenta (Doubles.bare overMomenta chosen.orbital s) fun x => chosen.orbital r x ^ 2) fun side k => ∑ i ∈ range up_layers, up_volume i * (up_bare (↑s) side i * up_sphere 2 (↑r) side k i)
    have scaled (s r) := (blocked s r).const_mul (mul_nonneg (H.mass_nonneg s) (H.upper_nonneg s))
    --> scaled : ∀ (s r : Fin 4), Encloses (fun x => up_mass ↑s * up_upper ↑s * Boxes.convolve overMomenta (Doubles.bare overMomenta chosen.orbital s) (fun x => chosen.orbital r x ^ 2) x) fun x1 x2 => up_mass ↑s * up_upper ↑s * ∑ i ∈ range up_layers, up_volume i * (up_bare (↑s) x1 i * up_sphere 2 (↑r) x1 x2 i)
    exact ⟨((((H.both s (s + 1)).sq.mul (H.pairs (s + 2) (s + 3)).1.reverse).const_mul
        two_pos.le).add
        (((scaled s (s + 1)).add (scaled (s + 1) s)).const_mul
          (mul_nonneg (mul_nonneg four_pos.le (H.peak_nonneg (s + 2)))
            (H.mass_nonneg (s + 3))))).div_const (signs (s + 2)).1.le,
      fun x h => by simp [Norms.waves, (H.both _ _).2 x h, (blocked _ _).2 x h]⟩
  replace waves := (waves 0).add (waves 2).reverse
  --> waves : EnclosesUpTo up_reach (fun x => Norms.waves overMomenta chosen.toNorms chosen.orbital 0 x + Norms.waves overMomenta chosen.toNorms chosen.orbital 2 (-x)) fun s i => up_waves (↑0) s i + up_waves (↑2) s i
  obtain ⟨f, above, e⟩ := H.exists_above none
  --> f : Space → ℝ;  above : Encloses f (up_above (none.elim 4 fun x => ↑x))
  --> e : ∀ (q : Space), chosen.gas.potential q - chosen.gas.capped none q = coulombHat q * f q
  simp only [Gas.screening, e, mul_assoc]
  exact add_le_add (hasMasses_coulomb.total H.step_pos waves).2
    (hasMasses_coulomb.total H.step_pos (above.mul_upTo (waves.add (H.free 0 1)))).2

/-- The checker bounds the energy of the four charges. -/
theorem charges_le :
    chosen.gas.charges overMomenta chosen.toConstants chosen.orbital ≤ up_charges := by
  have pos := H.step_pos
  --> pos : 0 < up_step
  have unlike (s r : Fin 4) :
      up_attraction s r ≤ chosen.gas.attraction overMomenta chosen.toConstants chosen.orbital s r :=
    div_le_div_of_nonneg_right (((H.pairs (s + 2) (r + 2)).reverse.mul
        (H.convolve ((H.orbital s).mul (H.field s)) (H.orbital r)).sq).total pos).1
      (H.exchange_nonneg s)
  refine sub_le_sub
    (div_le_div_of_nonneg_right ((sum_le_sum fun s _ => ?_).trans (sum_range _).ge) two_pos.le)
    (add_le_add (add_le_add_three (unlike 1 0) (unlike 1 2) (unlike 3 0)) (unlike 3 2))
  --> s : Fin 4;  x✝ : s ∈ univ
  --> ⊢ (overMomenta fun k => Doubles.bare overMomenta chosen.orbital s k * Hamiltonian.field overMomenta chosen.gas.toHamiltonian s k) + Gas.repulsion overMomenta chosen.gas chosen.toConstants chosen.orbital s ≤ ∑ i ∈ range up_layers, up_volume i * (up_bare (↑s) 1 i * up_field (↑s) 1 i) + up_repulsion ↑s
  obtain ⟨f, above, e⟩ := H.exists_above (some s)
  --> f : Space → ℝ;  above : Encloses f (up_above ((some s).elim 4 fun x => ↑x))
  --> e : ∀ (q : Space), chosen.gas.potential q - chosen.gas.capped (some s) q = coulombHat q * f q
  simp only [Gas.repulsion, e]
  --> ⊢ … + ((overMomenta fun k => Doubles.bare overMomenta chosen.orbital s k * Boxes.convolve overMomenta (fun q => coulombHat q * f q) (chosen.gas.modes s) k) + chosen.ceiling (some s) * overMomenta fun q => pairWeight overMomenta chosen.orbital (s + 1) (s + 3) (-q) * Boxes.convolve overMomenta (chosen.orbital s) (chosen.orbital (s + 2)) q ^ 2) ≤ …
  exact add_le_add (((H.bare s).mul (H.field s)).total pos).2
    (add_le_add (((H.bare s).mul (H.screened s above)).total pos).2 (mul_le_mul_of_nonneg_left
      (((H.pairs (s + 1) (s + 3)).reverse.mul (H.both s (s + 2)).sq).total pos).2
      (H.ceiling_nonneg s)))

/-- **The upper bound**, for any density, any shape of the cell and any polarisation. -/
theorem not_isLowerBound {e : Fin 3 → Space} {up : ℕ → ℕ} (he : cellVolume e = cell_volume)
    (hle : ∀ n, up n ≤ n ^ 3)
    (hup : Tendsto (fun n => (up n : ℝ) / n ^ 3) atTop (𝓝 spin_fraction)) :
    ¬IsLowerBound e up upper_bound := by
  refine H.isSound.not_isLowerBound (he ▸ H.scales.1)
    (M := fun σ n => bif σ then up n else n ^ 3 - up n) (by simp [hle])
    (he ▸ HartreeFock.tendsto_densities H.scales.1 hle hup) (H.lt_bound.trans_le' ?_)
  --> ⊢ cellVolume e * (∑ σ, (chosen.fermi σ ^ 5 / (20 * π ^ 2) - chosen.fermi σ ^ 4 / (8 * π ^ 3)) + Gas.correlation overMomenta chosen.gas chosen.toConstants chosen.orbital) ≤ cell_volume * (up_sea spin_fraction + up_sea (1 - spin_fraction) + up_correlation)
  rw [he, Fintype.sum_bool]
  --> ⊢ cell_volume * (chosen.fermi true ^ 5 / (20 * π ^ 2) - chosen.fermi true ^ 4 / (8 * π ^ 3) + (chosen.fermi false ^ 5 / (20 * π ^ 2) - chosen.fermi false ^ 4 / (8 * π ^ 3)) + …) ≤ …
  exact mul_le_mul_of_nonneg_left
    (add_le_add le_rfl (sub_le_sub
      (add_le_add_three H.singles_le H.screening_le (mul_le_mul_of_nonneg_left H.charges_le
        (div_nonneg (H.upper_nonneg 0) (H.signs 0 four_pos).1.le))) H.le_gain)) H.scales.1.le

-- Left out here: 137 repetitive declarations (IsPosDefKernel, isPosDefKernel_mul_self, lintegral, …, tendsto_spinUp).
end Checks
end Jellium.Doubles
end
end Jellium.Upper.Doubles.Main
open Jellium

/-- The lower bound, from its assertions in numerics.py. -/
theorem lowerBound_of_facts (facts : Facts) :
    IsLowerBound edge spinUp Numerics.lower_bound := by
  obtain ⟨h1, h2, -, -, -, -, -, -⟩ := facts
  --> h1 : 0 < Numerics.cell_volume
  --> h2 : Numerics.lower_bound < Numerics.lo_free_kinetic - Numerics.lo_coulomb
  exact Onsager.isLowerBound cellVolume_edge spinUp_le tendsto_spinUp ⟨h1, h2⟩

/-- The upper bound, from its assertions in numerics.py. -/
theorem upperBound_of_facts (facts : Facts) :
    ¬IsLowerBound edge spinUp Numerics.upper_bound := by
  obtain ⟨-, -, h1, h2, h3, h4, h5, -⟩ := facts
  --> h1 : 0 < Numerics.cell_volume ∧ 0 < Numerics.up_step ∧ 0 < Numerics.up_balance ∧ ∀ j < 5, 0 ≤ Numerics.up_ceiling j
  --> h2 : ∀ s < 4, Numerics.up_fermi s ≤ ↑Numerics.up_layers * Numerics.up_step ∧ ∀ i < Numerics.up_layers, 0 ≤ Numerics.up_form s i ∧ Numerics.up_form s i ^ 2 ≤ Numerics.up_peak s
  --> h3 : ∀ s < 4, 0 < Numerics.up_least s ∧ 0 ≤ Numerics.up_lower s ∧ Numerics.up_lower s ≤ Numerics.up_upper s ∧ 0 ≤ Numerics.up_peak s ∧ 0 ≤ Numerics.up_mass s ∧ 0 ≤ Numerics.up_exchange s ∧ ∀ r < 4, 0 < Numerics.up_bubble s r
  --> h4 : ∀ s < 4, ∑ i ∈ Finset.range Numerics.up_layers, Numerics.up_volume i * Numerics.up_mode 2 s 1 i < Numerics.up_mass s ∧ ∑ i ∈ Finset.range Numerics.up_layers, Numerics.up_volume i * (Numerics.up_mode 0 s 1 i * Numerics.up_field s 1 i) < Numerics.up_exchange s ∧ ∀ r < 4, ∀ k < Numerics.up_reach, Numerics.up_weight s r 1 k < Numerics.up_bubble s r
  --> h5 : Numerics.cell_volume * (Numerics.up_sea Numerics.spin_fraction + Numerics.up_sea (1 - Numerics.spin_fraction) + Numerics.up_correlation) < Numerics.upper_bound
  exact Doubles.Checks.not_isLowerBound ⟨h1, h2, h3, h4, h5⟩ cellVolume_edge spinUp_le
      tendsto_spinUp

theorem main : Facts → Claim (-0.16357156) ∧ ¬Claim (-0.051622) :=
  fun facts => ⟨lowerBound_of_facts facts, upperBound_of_facts facts⟩
```
